# Unrestricted Hartree-Fock energy of MnH₆⁺: bounds proved in Lean

## Problem

I want rigorous lower and upper bounds on the unrestricted Hartree-Fock energy of MnH₆⁺ in an idealised octahedral geometry, in hartree. I mean the global infimum over 15 spin-up and 15 spin-down real orbitals, orthonormal within each spin, with no spatial symmetry imposed. The model is nonrelativistic, with no basis set. The nuclei are fixed points, and the energy includes their repulsion. The Lean file below gives their positions in bohr.

## Result

The exact value is between -1156.4653 and -1152.542. The bounds differ by 0.34% of the size of the lower one.

## The claim in Lean 4

```lean
import Mathlib

open MeasureTheory

abbrev Space := EuclideanSpace ℝ (Fin 3)

/-- `N` quantum particles: their masses, their potential energy, and a condition on their wave function. -/
structure Particles (N : ℕ) where
  mass : Fin N → ℝ
  potential : (Fin N → Space) → ℝ
  Allowed : ((Fin N → Space) → ℝ) → Prop

def Particles.IsState {N : ℕ} (S : Particles N) (ψ : (Fin N → Space) → ℝ) : Prop :=
  ContDiff ℝ (⊤ : ℕ∞) ψ ∧ HasCompactSupport ψ ∧ S.Allowed ψ ∧ ∫ x, ψ x ^ 2 = 1

noncomputable def kinetic {N : ℕ} (mass : Fin N → ℝ) (ψ : (Fin N → Space) → ℝ)
    (x : Fin N → Space) : ℝ :=
  ∑ i, ∑ k, fderiv ℝ ψ x (Pi.single i (EuclideanSpace.single k 1)) ^ 2 / (2 * mass i)

noncomputable def Particles.energy {N : ℕ} (S : Particles N) (ψ : (Fin N → Space) → ℝ) : ℝ :=
  ∫ x, (kinetic S.mass ψ x + S.potential x * ψ x ^ 2)

noncomputable def Particles.groundEnergy {N : ℕ} (S : Particles N) : ℝ :=
  sInf (S.energy '' {ψ | S.IsState ψ})

/-- The Pauli principle for electrons, of which the first `up` have spin up and the rest spin down. -/
def Pauli {N : ℕ} (up : ℕ) (ψ : (Fin N → Space) → ℝ) : Prop :=
  ∀ i j : Fin N, i ≠ j → (i.val < up ↔ j.val < up) → ∀ x, ψ (x ∘ Equiv.swap i j) = -ψ x

/-- The Coulomb energy of electrons at `x`, among nuclei given as (charge, position). -/
noncomputable def coulomb {N : ℕ} (nuclei : List (ℝ × Space)) (x : Fin N → Space) : ℝ :=
  ∑ i, ((∑ j ∈ Finset.Iio i, 1 / ‖x i - x j‖) - (nuclei.map fun n => n.1 / ‖x i - n.2‖).sum)

/-- The Coulomb repulsion of the nuclei, with each pair counted once. -/
noncomputable def nuclearRepulsion : List (ℝ × Space) → ℝ
  | [] => 0
  | n :: rest => (rest.map fun m => n.1 * m.1 / ‖n.2 - m.2‖).sum + nuclearRepulsion rest

/-- `N` electrons, `up` of them with spin up, among fixed nuclei. -/
noncomputable def molecule (N up : ℕ) (nuclei : List (ℝ × Space)) : Particles N where
  mass _ := 1
  potential x := coulomb nuclei x + nuclearRepulsion nuclei
  Allowed := Pauli up

/-- The same particles, with a further condition on their wave function. -/
def Particles.restrict {N : ℕ} (S : Particles N) (P : ((Fin N → Space) → ℝ) → Prop) : Particles N :=
  { S with Allowed := fun ψ => S.Allowed ψ ∧ P ψ }

/-- The same particles, with `V` added to their potential energy. -/
def Particles.perturb {N : ℕ} (S : Particles N) (V : (Fin N → Space) → ℝ) : Particles N :=
  { S with potential := fun x => S.potential x + V x }

/-- The energy levels, by the min-max principle. They are counted from 0, with multiplicity. -/
noncomputable def Particles.level {N : ℕ} (S : Particles N) (k : ℕ) : ℝ :=
  sInf {E | ∃ ψ : Fin (k + 1) → (Fin N → Space) → ℝ, ∀ c : Fin (k + 1) → ℝ, ∑ a, c a ^ 2 = 1 →
    S.IsState (∑ a, c a • ψ a) ∧ S.energy (∑ a, c a • ψ a) ≤ E}

noncomputable def mean {N : ℕ} (f ψ : (Fin N → Space) → ℝ) : ℝ :=
  ∫ x, f x * ψ x ^ 2

/-- The value of `A` in the ground state, or its least value if there are several: the lower limit of
`A ψ` as the energy of `ψ` tends to the lowest. -/
noncomputable def Particles.groundValue {N : ℕ} (S : Particles N) (A : ((Fin N → Space) → ℝ) → ℝ) : ℝ :=
  sSup {a | ∃ ε > 0, ∀ ψ, S.IsState ψ → S.energy ψ ≤ S.groundEnergy + ε → a ≤ A ψ}

noncomputable def gradientEnergy (φ : Space → ℝ) : ℝ :=
  ∫ r, ∑ k, fderiv ℝ φ r (EuclideanSpace.single k 1) ^ 2 / 2

noncomputable def selfRepulsion (ρ : Space → ℝ) : ℝ :=
  (∫ r, ∫ r', ρ r * ρ r' / ‖r - r'‖) / 2

/-- The classical Coulomb energy of the nuclei and of electrons with the density `ρ`. -/
noncomputable def electrostatic (nuclei : List (ℝ × Space)) (ρ : Space → ℝ) : ℝ :=
  nuclearRepulsion nuclei + selfRepulsion ρ - ∫ r, (nuclei.map fun n => n.1 / ‖r - n.2‖).sum * ρ r

def AreOrbitals {n : ℕ} (φ : Fin n → Space → ℝ) : Prop :=
  (∀ i, ContDiff ℝ (⊤ : ℕ∞) (φ i) ∧ HasCompactSupport (φ i)) ∧
    ∀ i j, ∫ r, φ i r * φ j r = if i = j then 1 else 0

/-- The kinetic and exchange energy of the electrons of one spin. -/
noncomputable def oneSpin {n : ℕ} (φ : Fin n → Space → ℝ) : ℝ :=
  (∑ i, gradientEnergy (φ i)) - ∑ i, ∑ j, selfRepulsion (φ i * φ j)

/-- The energy of the Slater determinant with the spin-up orbitals `α` and the spin-down orbitals `β`. -/
noncomputable def hartreeFock {n m : ℕ} (nuclei : List (ℝ × Space)) (α : Fin n → Space → ℝ)
    (β : Fin m → Space → ℝ) : ℝ :=
  oneSpin α + oneSpin β + electrostatic nuclei fun r => (∑ i, α i r ^ 2) + ∑ i, β i r ^ 2

noncomputable def nuclei : List (ℝ × Space) :=
  [(25, !₂[0, 0, 0]), (1, !₂[0, 0, 2.992]), (1, !₂[0, -2.992, 0]),
   (1, !₂[2.992, 0, 0]), (1, !₂[0, 0, -2.992]), (1, !₂[0, 2.992, 0]),
   (1, !₂[-2.992, 0, 0])]

noncomputable def quantity : ℝ :=
  sInf {E | ∃ (α : Fin 15 → Space → ℝ) (β : Fin 15 → Space → ℝ),
    AreOrbitals α ∧ AreOrbitals β ∧ E = hartreeFock nuclei α β}

def Claim (bound : ℝ) : Prop :=
  bound ≤ quantity
```

## Numerical facts

These assertions were checked in ball arithmetic. The proof assumes them, as the proposition `Facts` about exact real numbers, with their definitions in the namespace `Numerics`. A body of `...` stands for an array in the certificate.

```python
def nG(z: Nat) -> Nat: ...
def nW() -> Nat: ...
def nE() -> Nat: ...
def nP() -> Nat: ...
def nQ() -> Nat: ...
def nM() -> Nat: ...
def nJ() -> Nat: ...
def nX() -> Nat: ...
def nR() -> Nat: ...
def nV() -> Nat: ...
def nr(l: Nat) -> Nat: ...
def nb(l: Nat) -> Nat: ...
def Jn(t: Nat) -> Nat: ...
def cid(j: Nat) -> Nat: ...
def perm(g: Nat, j: Nat) -> Nat: ...
def nl(z: Nat) -> Nat: ...
def ri(r: Nat) -> Nat: ...
def rj(r: Nat) -> Nat: ...
def rid(i: Nat, j: Nat) -> Nat: ...
def rot(i: Nat, j: Nat) -> Nat: ...
def cn(t: Nat) -> Nat: ...
def ofs(t: Nat) -> Nat: ...
def eP() -> Real: ...
def kP() -> Real: ...
def tau() -> Real: ...
def sg2() -> Real: ...
def theta() -> Real: ...
def alpha() -> Real: ...
def rhoP() -> Real: ...
def rhoQ() -> Real: ...
def kp() -> Real: ...
def sg1() -> Real: ...
def thc() -> Real: ...
def gad(z: Nat, o: Nat, i: Nat) -> Real: ...
def gsd(z: Nat, i: Nat) -> Real: ...
def gc(z: Nat, i: Nat) -> Real: ...
def esd(k: Nat) -> Real: ...
def ec(k: Nat) -> Real: ...
def exd(l: Nat, a: Nat) -> Real: ...
def Bd(l: Nat, a: Nat, b: Nat) -> Real: ...
def X(l: Nat, a: Nat, b: Nat) -> Real: ...
def Kd(t: Nat, l: Nat, a: Nat, b: Nat) -> Real: ...
def psd_(j: Nat) -> Real: ...
def pad(a: Nat) -> Real: ...
def pz(j: Nat, a: Nat, b: Nat) -> Real: ...
def c0(c: Nat) -> Real: ...
def mad(j: Nat) -> Real: ...
def mu(j: Nat, c: Nat) -> Real: ...
def cd(t: Nat, j: Nat) -> Real: ...
def nu(j: Nat) -> Real: ...
def vv(j: Nat) -> Real: ...
def xg(i: Nat) -> Real: ...
def lad(z: Nat, i: Nat) -> Real: ...
def lx(z: Nat, i: Nat, c: Nat) -> Real: ...
def V(r: Nat, a: Nat) -> Real: ...
def tm(j: Nat, k: Nat) -> Real: ...
def uc(s: Nat, i: Nat, a: Nat) -> Real: ...
def pos(x: Real) -> Real:
    return x if 0<x else 1
def r3(a: Real) -> Real:
    return 1/(a*sqrt(a))
cp = pi*sqrt(pi)
def d2(x: Real, y: Real, z: Real) -> Real:
    return x*x+y*y+z*z
def wt(i: Nat, j: Nat) -> Real:
    return real(1) if i==j else real(2)
def hv(l: Nat, m: Nat, x: Real, y: Real, z: Real) -> Real:
    return 1 if l*l+m==0 else x if l*l+m==1 else y if l*l+m==2 else z if l*l+m==3 else x*y if l*l+m==4 else x*z if l*l+m==5 else y*z if l*l+m==6 else x**2-y**2 if l*l+m==7 else 2*z**2-x**2-y**2 if l*l+m==8 else x*y*z if l*l+m==9 else z*(x**2-y**2) if l*l+m==10 else x*(y**2-z**2) if l*l+m==11 else y*(z**2-x**2) if l*l+m==12 else x*(2*x**2-3*y**2-3*z**2) if l*l+m==13 else y*(2*y**2-3*x**2-3*z**2) if l*l+m==14 else z*(2*z**2-3*x**2-3*y**2) if l*l+m==15 else x*y*(x**2-y**2) if l*l+m==16 else x*z*(x**2-z**2) if l*l+m==17 else y*z*(y**2-z**2) if l*l+m==18 else x*y*(6*z**2-x**2-y**2) if l*l+m==19 else x*z*(6*y**2-x**2-z**2) if l*l+m==20 else y*z*(6*x**2-y**2-z**2) if l*l+m==21 else x**4-6*x**2*y**2+y**4 if l*l+m==22 else (x**2-y**2)*(6*z**2-x**2-y**2) if l*l+m==23 else 8*z**4-24*z**2*(x**2+y**2)+3*(x**2+y**2)**2
def hn(l: Nat, m: Nat) -> Real:
    return 8/8 if l*l+m==0 else 4/8 if l*l+m==1 else 4/8 if l*l+m==2 else 4/8 if l*l+m==3 else 2/8 if l*l+m==4 else 2/8 if l*l+m==5 else 2/8 if l*l+m==6 else 8/8 if l*l+m==7 else 24/8 if l*l+m==8 else 1/8 if l*l+m==9 else 4/8 if l*l+m==10 else 4/8 if l*l+m==11 else 4/8 if l*l+m==12 else 60/8 if l*l+m==13 else 60/8 if l*l+m==14 else 60/8 if l*l+m==15 else 6/8 if l*l+m==16 else 6/8 if l*l+m==17 else 6/8 if l*l+m==18 else 42/8 if l*l+m==19 else 42/8 if l*l+m==20 else 42/8 if l*l+m==21 else 96/8 if l*l+m==22 else 168/8 if l*l+m==23 else 3360/8
# ---- Exchange: Perron test kernel (z=0) and reference kernel (z=1)
@table(2,2,nG(0))
def aa(z: Nat, o: Nat, i: Nat) -> Real:
    return pos(gad(z,o,i))
@table(2,nG(0))
def ss(z: Nat, i: Nat) -> Real:
    return abs(gsd(z,i))
def es(k: Nat) -> Real:
    return pos(esd(k))
@table(5,40)
def ex(l: Nat, a: Nat) -> Real:
    return pos(exd(l,a))
def ep(z: Nat) -> Real:
    return eP() if z==0 else eP()+tau()
def ka(z: Nat) -> Real:
    return kP() if z==0 else kP()+sg2()
@table(nW()+1)
def ws(k: Nat) -> Real:
    return es(k) if k<nW() else 0
@table(2,nW()+1)
def wc(z: Nat, k: Nat) -> Real:
    return -ec(k)/2 if k<nW() else ka(z)
@table(nW()+1,nW()+1)
def w2s(k: Nat, j: Nat) -> Real:
    return ws(k)+ws(j)
@table(2,nW()+1,nW()+1)
def w2c(z: Nat, k: Nat, j: Nat) -> Real:
    return wt(k,j)*(wc(z,k)*wc(z,j))*(cp*cp)
def ov(a: Real, b: Real, s: Real) -> Real:
    return cp*cp*r3(a*b+s*(a+b))
def m2(p0: Real, pa: Real, pb: Real, ps: Real, q0: Real, qa: Real, qb: Real, qs: Real, a: Real, b: Real, s: Real) -> Real:
    d=a*b+s*(a+b)
    p=(pa*(b+s)+pb*(a+s)+ps*(a+b))/d
    q=(qa*(b+s)+qb*(a+s)+qs*(a+b))/d
    return cp*cp*r3(d)*(p0*q0+1.5*(p0*q+q0*p-(pa*(qb+qs)+pb*(qa+qs)+ps*(qa+qb))/d)+3.75*p*q)
def k0(a: Real, b: Real, s: Real) -> Real:
    return 1.5*(a+b+s+s)
def k1(a: Real, b: Real, s: Real) -> Real:
    return s*(b-a)-a*a
def k2(a: Real, b: Real, s: Real) -> Real:
    return -s*(a+b+s+s)
def kw(z: Nat, a: Real, b: Real, s: Real, A: Real, B: Real, S: Real) -> Real:
    return sum(wc(z,k)*m2(k0(a,b,s),k1(a,b,s),k1(b,a,s),k2(a,b,s),1,0,0,0,a+A,b+B,s+(ws(k)+S)) for k in range(nW()+1))
def ww(z: Nat, d: Real, u: Real) -> Real:
    return sum(w2c(z,k,j)*r3(d+u*w2s(k,j)) for k in range(nW()+1) for j in range(k+1))
def LL(z: Nat, a: Real, b: Real, s: Real, A: Real, B: Real, S: Real) -> Real:
    return ep(z)*ep(z)*m2(k0(a,b,s),k1(a,b,s),k1(b,a,s),k2(a,b,s),k0(A,B,S),k1(A,B,S),k1(B,A,S),k2(A,B,S),a+A,b+B,s+S)+ep(z)*(kw(z,a,b,s,A,B,S)+kw(z,A,B,S,a,b,s))+ww(z,(a+A)*(b+B)+(s+S)*(a+A+(b+B)),a+A+(b+B))
def gf(t: Nat, z: Nat, a: Real, b: Real, s: Real, A: Real, B: Real, S: Real) -> Real:
    return LL(z,a,b,s,A,B,S) if t==0 else ov(a+A,b+B,s+S) if t==1 else ep(z)*m2(k0(a,b,s),k1(a,b,s),k1(b,a,s),k2(a,b,s),1,0,0,0,a+A,b+B,s+S)+sum(wc(z,k)*ov(a+A,b+B,ws(k)+s+S) for k in range(nW()+1)) if t==2 else sum(ec(nW()+k)*ov(a+A,b+B,es(nW()+k)+s+S) for k in range(nE()))
def gg(t: Nat, z: Nat) -> Real:
    return sum(wt(i,j)*(gc(z,i)*gc(z,j)*(2*(gf(t,z,aa(z,0,i),aa(z,1,i),ss(z,i),aa(z,0,j),aa(z,1,j),ss(z,j))+gf(t,z,aa(z,0,i),aa(z,1,i),ss(z,i),aa(z,1,j),aa(z,0,j),ss(z,j))))) for i in range(nG(z)) for j in range(i+1))
def so(l: Nat, a: Real) -> Real:
    return cp*r3(a)/a**l
def cf(l: Nat, t: Real, s: Real) -> Real:
    return cp*r3(t+s)*(s/(t+s))**l
def ce(t: Real, b: Real, s: Real) -> Real:
    return b+s*t/(t+s)
def pj(l: Nat, x: Real, y: Real, a: Real, b: Real, s: Real) -> Real:
    return cf(l,x+a,s)*so(l,ce(x+a,b,s)+y)
def pd(l: Nat, x: Real, y: Real, a: Real, b: Real, s: Real) -> Real:
    return (real(l)+1.5)*(ce(x+a,b,s)*y/(ce(x+a,b,s)+y))*pj(l,x,y,a,b,s)
cq = cp*cp
def zt(l: Nat, c: Real, x: Real) -> Real:
    return c/(x**(l+1)*sqrt(x))
def pf(z: Nat, l: Nat, d: Real, u: Real, s: Real) -> Real:
    return cq*sum(wc(z,k)*zt(l,(ws(k)+s)**l,d+u*ws(k)) for k in range(nW()+1))
def pl(z: Nat, l: Nat, x: Real, y: Real, a: Real, b: Real, s: Real) -> Real:
    return ep(z)*(pd(l,x,y,a,b,s)+pd(l,y,x,b,a,s))+pf(z,l,(x+a)*(y+b)+s*(x+a+y+b),x+a+y+b,s)
@table(2,5,40,40)
def Ch(z: Nat, l: Nat, a: Nat, b: Nat) -> Real:
    return sum(gc(z,i)*pj(l,ex(l,a),ex(l,b),aa(z,0,i),aa(z,1,i),ss(z,i)) for i in range(nG(z)))
@table(2,5,40,40)
def Lh(z: Nat, l: Nat, a: Nat, b: Nat) -> Real:
    return sum(gc(z,i)*pl(z,l,ex(l,a),ex(l,b),aa(z,0,i),aa(z,1,i),ss(z,i)) for i in range(nG(z)))
def Cg(z: Nat, l: Nat, a: Nat, b: Nat) -> Real:
    return Ch(z,l,a,b)+Ch(z,l,b,a)
@table(5,40,40)
def SO(l: Nat, a: Nat, b: Nat) -> Real:
    return so(l,ex(l,a)+ex(l,b))
@table(5,40,40)
def BB(l: Nat, a: Nat, b: Nat) -> Real:
    return Bd(l,max(a,b),min(a,b)) if max(a,b)<nb(l) else 0
@table(2,5,14,2,nG(0))
def CF(z: Nat, l: Nat, a: Nat, o: Nat, i: Nat) -> Real:
    return gc(z,i)*cf(l,ex(l,a)+aa(z,o,i),ss(z,i))
@table(2,5,14,2,nG(0))
def CE(z: Nat, l: Nat, a: Nat, o: Nat, i: Nat) -> Real:
    return ce(ex(l,a)+aa(z,o,i),aa(z,1-o,i),ss(z,i))
@table(2,5,40,40)
def Zh(z: Nat, l: Nat, a: Nat, b: Nat) -> Real:
    return sum(CF(z,l,a,o,i)*cp*sum(zt(l,CF(z,l,b,p,j),CE(z,l,a,o,i)+CE(z,l,b,p,j)) for p in range(2) for j in range(nG(z))) for o in range(2) for i in range(nG(z))) if a<nb(l) and b<=a else 0
def ZZ(z: Nat, l: Nat, a: Nat, b: Nat) -> Real:
    return Zh(z,l,a,b) if b<=a else Zh(z,l,b,a)
@table(2,5,40,40)
def YX(z: Nat, l: Nat, a: Nat, b: Nat) -> Real:
    return sum(Cg(z,l,a,c)*X(l,c,b) for c in range(nr(l)))
@table(2,5,40,40)
def YY(z: Nat, l: Nat, a: Nat, b: Nat) -> Real:
    return sum(YX(z,l,a,c)*X(l,b,c) for c in range(nr(l)))
@table(2,5,40,40)
def RR(z: Nat, l: Nat, a: Nat, b: Nat) -> Real:
    return ZZ(z,l,a,b)-sum(YY(z,l,b,c)*Cg(z,l,a,c) for c in range(nr(l)))-sum(YY(z,l,a,c)*(Cg(z,l,b,c)-sum(YY(z,l,b,d)*SO(l,d,c) for d in range(nr(l)))) for c in range(nr(l)))
def BY(z: Nat, l: Nat, a: Nat, b: Nat) -> Real:
    return sum(BB(l,a,c)*YY(z,l,c,b) for c in range(nr(l)))
@table(4,5,40,40)
def Um(t: Nat, l: Nat, a: Nat, b: Nat) -> Real:
    return sum(X(l,a,c)*sum(X(l,b,d)*Kd(t,l,c,d) for d in range(nr(l))) for c in range(nr(l)))
@table(4,5,40,40)
def KK(t: Nat, l: Nat, a: Nat, b: Nat) -> Real:
    return Um(t,l,a,b)+(BY(t,l,a,b)+BY(t,l,b,a))/2 if t<2 else Um(2,l,a,b) if t==2 else BB(l,a,b)+2*Um(1,l,a,b)
def FF(t: Nat) -> Real:
    return sum(real(2*l+1)*sum(KK(t,l,a,b)*sum(KK(t,l,c,d)*(SO(l,a,c)*SO(l,b,d)) for c in range(nr(l)) for d in range(nr(l))) for a in range(nr(l)) for b in range(nr(l))) for l in range(5))
def res1(z: Nat) -> Real:
    return gg(0,z)-2*sum(real(2*l+1)*sum(KK(z,l,a,b)*(Lh(z,l,a,b)+Lh(z,l,b,a)) for a in range(nr(l)) for b in range(nr(l))) for l in range(5))+FF(z)
def res2(z: Nat) -> Real:
    return sum(real(2*l+1)*sum(SO(l,a,b)*sum(BB(l,a,c)*sum(BB(l,b,d)*RR(z,l,c,d) for d in range(nr(l))) for c in range(nr(l))) for a in range(nr(l)) for b in range(nr(l))) for l in range(5))
def res(z: Nat) -> Real:
    return show(sqrt(res1(z)))+show(sqrt(res2(z)))
def pA(a: Nat) -> Real:
    return pos(pad(a))
def pS(j: Nat) -> Real:
    return pos(psd_(j))
@table(5,40,40)
def Pp(l: Nat, x: Nat, y: Nat) -> Real:
    return sum(pz(j,a,b)*pj(l,ex(l,x),ex(l,y),pA(a),pA(b),pS(j)) for j in range(nP()) for a in range(nQ()) for b in range(nQ()))
def Pg(A: Real, B: Real, S: Real) -> Real:
    return sum(pz(j,a,b)*ov(pA(a)+A,pA(b)+B,pS(j)+S) for j in range(nP()) for a in range(nQ()) for b in range(nQ()))
res3 = gg(1,0)-2*sum(gc(0,i)*(Pg(aa(0,0,i),aa(0,1,i),ss(0,i))+Pg(aa(0,1,i),aa(0,0,i),ss(0,i))) for i in range(nG(0)))+sum(pz(j,a,b)*Pg(pA(a),pA(b),pS(j)) for j in range(nP()) for a in range(nQ()) for b in range(nQ()))-2*sum(real(2*l+1)*sum(KK(2,l,a,b)*(Cg(0,l,a,b)-Pp(l,a,b)) for a in range(nr(l)) for b in range(nr(l))) for l in range(5))+FF(2)
EX = gg(2,1)-sum(real(2*l+1)*sum(BB(l,a,b)*ZZ(1,l,a,b) for a in range(nr(l)) for b in range(nr(l))) for l in range(5))-2*sum(real(2*l+1)*sum(Um(1,l,a,b)*Cg(1,l,a,b) for a in range(nr(l)) for b in range(nr(l))) for l in range(5))-res(1)**2/sg2()-gg(3,1)
assert 0<eP() and 0<sg2() and 0<theta() and 0<alpha() and 0<=rhoP() and 0<=rhoQ() and theta()<=kP()-alpha()**2/(8*eP()) and all(0<=ec(k) for k in range(nW()+nE())) and 8*sum(ec(nW()+k)/(2.7*es(nW()+k)) for k in range(nE()))<=tau()
assert res(0)<rhoP() and show(sqrt(res3))<=rhoQ() and all(psd(nQ(),lambda a,b: pz(j,a,b)) for j in range(nP()))
def PM(t: Nat, l: Nat, a: Nat, b: Nat) -> Real:
    return Um(3,l,a,b) if t==0 else Um(3,l,a,b)-BB(l,a,b) if t==1 else KK(2,l,a,b) if t==2 else theta()*Um(0,l,a,b)-rhoP()*Um(3,l,a,b) if t==3 else Um(0,l,a,b)+theta()*KK(2,l,a,b)-rhoQ()*Um(3,l,a,b)
assert all(psd(nr(l),lambda a,b: PM(t,l,a,b)) for t in range(5) for l in range(5))
def rl(i: Nat) -> Real:
    return 0.0001*exp(real(i)/10000)
nl1 = 150000
assert sum(ec(k) for k in range(nW()))<=alpha()/rl(0) and sum(ec(k)/(2.7*es(k)) for k in range(nW()))<=alpha()*rl(nl1) and all(sum(ec(k)*exp(-es(k)*rl(i)**2) for k in range(nW()))<=alpha()/rl(i+1) for i in range(nl1))
# ---- Gaussian majorants of 1/r
@table(nM())
def ma(j: Nat) -> Real:
    return pos(mad(j))
@table(nM(),3)
def mx(j: Nat, c: Nat) -> Real:
    return 2.992*mu(j,c)
def cu(k: Nat, c: Nat) -> Real:
    return real(1) if k*3+c==5 or k*3+c==9 or k*3+c==16 else -real(1) if k*3+c==7 or k*3+c==14 or k*3+c==18 else real(0)
def Zc(k: Nat) -> Real:
    return real(25) if k==0 else real(1)
beta = 0.00000003
def ru(i: Nat) -> Real:
    return beta*exp(real(i)/1800)
nl2 = 51000
def rn(c: Nat) -> Nat: return nJ() if c<7 else nW()+nE()
def rc(c: Nat, j: Nat) -> Real:
    return (abs(nu(j)) if cid(j)==c else 0) if c<7 else ec(j)
def rs(c: Nat, j: Nat) -> Real:
    return ma(j) if c<7 else es(j)
def tg(c: Nat, u: Real, v: Real) -> Real:
    return sum((0 if rc(c,j)==0 else rc(c,j)*(exp(-rs(c,j)*u)*(1-rs(c,j)*(v-u)))) for j in range(rn(c)))
assert all(1/ru(nl2)<=c0(c) and all(1/ru(i)<=c0(c)+beta/ru(i+1)**2+tg(c,ru(i)**2,ru(i)**2) and 1/ru(i+1)<=c0(c)+beta/ru(i+1)**2+tg(c,ru(i)**2,ru(i+1)**2) for i in range(nl2)) for c in range(8))
assert nJ()<=nM() and all(cid(j)<7 and all(mu(j,c)==cu(cid(j),c) for c in range(3)) for j in range(nJ())) and Jn(0)<=nJ() and Jn(1)<=nJ()
assert all(0<=cd(1,j) and 0<=cd(2,j) and all(j<Jn(t) or cd(t,j)==0 for t in range(2)) for j in range(nM()))
def sy(g: Nat, c: Nat, x: Real, y: Real, z: Real) -> Real:
    return (-x if c==0 else y if c==1 else z) if g==0 else (y if c==0 else x if c==1 else z) if g==1 else (x if c==0 else z if c==1 else y)
assert all(perm(g,j)<nM() and perm(g,perm(g,j))==j and ma(perm(g,j))==ma(j) and all(cd(c,perm(g,j))==cd(c,j) and mu(perm(g,j),c)==sy(g,c,mu(j,0),mu(j,1),mu(j,2)) for c in range(3)) for g in range(3) for j in range(nM()))
# ---- Covering of the potential by Gaussian wells
def lo(a: Real, p: Real, q: Real) -> Real:
    return exp(-a*(p*p+q*q)/2)*(1+a*(q*q-p*p)/2) if a*abs(p*p-q*q)<=2 else 0
def hi(a: Real, p: Real, q: Real) -> Real:
    return exp(-a*p*p+a*(p-q)*(p-q)/4) if a*(p-q)*(p-q)<=1 else exp(-a*max(0,max(min(p,q),-max(p,q)))**2)
def LO(i: Nat, a: Real, m: Real) -> Real:
    return min(lo(a,xg(i)-m,xg(i+1)-m),lo(a,xg(i)-m,xg(i-1)-m)) if i<nX() else 0
def HI(i: Nat, a: Real, m: Real) -> Real:
    return max(hi(a,xg(i)-m,xg(i+1)-m),hi(a,xg(i)-m,xg(i-1)-m))
@table(2,nM())
def co(t: Nat, j: Nat) -> Real:
    return 2*ma(j)*cd(2,j)-cd(0,j)-2*cd(1,j) if t==0 else -cd(2,j)
def cc(t: Nat) -> Real:
    return kp()-sg1() if t==0 else thc()
@table(2,3,nX()+2,nM())
def fa(t: Nat, c: Nat, i: Nat, j: Nat) -> Real:
    return LO(i,ma(j),mx(j,c)) if 0<=co(t,j) else HI(i,ma(j),mx(j,c))
@table(2,nX()+2,nM())
def fb(t: Nat, i: Nat, j: Nat) -> Real:
    return co(t,j)*fa(t,0,i,j)
assert xg(0)==0 and all(mx(j,c)<=xg(nX()) for j in range(nM()) for c in range(3)) and all(0<=cc(t)+sum(fb(t,i,j)*fa(t,1,k,j)*fa(t,2,l,j) for j in range(nM())) for t in range(2) for i in range(nX()+2) for k in range(min(i+2,nX()+2)) for l in range(min(k+2,nX()+2)))
# ---- One-body problem
@table(2,nl(0))
def la(z: Nat, i: Nat) -> Real:
    return pos(lad(z,i))
def dl(z: Nat, i: Nat, j: Nat) -> Real:
    return d2(lx(z,i,0)-lx(z,j,0),lx(z,i,1)-lx(z,j,1),lx(z,i,2)-lx(z,j,2))
def dm(i: Nat, x: Real, y: Real, z: Real) -> Real:
    return d2(mx(i,0)-x,mx(i,1)-y,mx(i,2)-z)
def gk(a: Real, b: Real, d: Real) -> Real:
    return exp(-(a*b/(a+b))*d)
def gs(a: Real, b: Real, d: Real) -> Real:
    return cp*r3(a+b)*gk(a,b,d)
def gl(a: Real, b: Real, d: Real) -> Real:
    m=a*b/(a+b)
    return (4*m*m*d-6*m)*(cp*r3(a+b)*exp(-m*d))
def gq(a: Real, b: Real, d: Real) -> Real:
    m=a*b/(a+b)
    return m**2*(16*(m*d)**2-80*(m*d)+60)*gs(a,b,d)
c2 = 2*pi*cp
def gC(a: Real, b: Real, d: Real) -> Real:
    return c2/(a*b*sqrt(a+b))*boys(0,a*b/(a+b)*d)
def md(a: Real, x: Real, b: Real, y: Real) -> Real:
    return (a*x+b*y)/(a+b)
def PX(z: Nat, i: Nat, j: Nat, c: Nat) -> Real:
    return md(la(z,i),lx(z,i,c),la(z,j),lx(z,j,c))
def PN(i: Nat, j: Nat, c: Nat) -> Real:
    return abs(la(0,i)*lx(0,i,c)+la(0,j)*lx(0,j,c))
assert all(la(0,i)+la(0,j)==la(0,ri(rid(i,j)))+la(0,rj(rid(i,j))) and rot(i,j)<3 and all(PN(i,j,c)==PN(ri(rid(i,j)),rj(rid(i,j)),(c+rot(i,j))%3) for c in range(3)) for i in range(nl(0)) for j in range(nl(0)))
@table(Jn(0),Jn(0))
def WC(i: Nat, j: Nat) -> Real:
    return cd(0,i)*cd(0,j)*gk(ma(i),ma(j),dm(i,mx(j,0),mx(j,1),mx(j,2)))
@table(Jn(0),Jn(0),3)
def WX(i: Nat, j: Nat, c: Nat) -> Real:
    return md(ma(i),mx(i,c),ma(j),mx(j,c))
def ph(t: Nat, p: Real, x: Real, y: Real, z: Real) -> Real:
    return sum(cd(t,j)*gs(ma(j),p,dm(j,x,y,z)) for j in range(Jn(t))) if t<2 else sum(wt(i,j)*(WC(i,j)*gs(ma(i)+ma(j),p,d2(WX(i,j,0)-x,WX(i,j,1)-y,WX(i,j,2)-z))) for i in range(Jn(0)) for j in range(i+1))
@table(3,nR())
def RP(t: Nat, r: Nat) -> Real:
    return ph(t,la(0,ri(r))+la(0,rj(r)),PX(0,ri(r),rj(r),0),PX(0,ri(r),rj(r),1),PX(0,ri(r),rj(r),2))
@table(3,nl(0),nl(0))
def WM(t: Nat, i: Nat, j: Nat) -> Real:
    return gk(la(0,i),la(0,j),dl(0,i,j))*RP(t,rid(i,j))
@table(nl(0),Jn(0))
def QC(j: Nat, k: Nat) -> Real:
    return cd(0,k)*gk(ma(k),la(0,j),dm(k,lx(0,j,0),lx(0,j,1),lx(0,j,2)))
@table(nl(0),Jn(0),3)
def QX(j: Nat, k: Nat, c: Nat) -> Real:
    return md(ma(k),mx(k,c),la(0,j),lx(0,j,c))
@table(nl(0),nl(0))
def LW(i: Nat, j: Nat) -> Real:
    return sum(QC(j,k)*gl(la(0,i),ma(k)+la(0,j),d2(lx(0,i,0)-QX(j,k,0),lx(0,i,1)-QX(j,k,1),lx(0,i,2)-QX(j,k,2))) for k in range(Jn(0)))
ms = (1-ep(1))/2-126*beta
@table(2,nl(0),nl(0))
def SM(z: Nat, i: Nat, j: Nat) -> Real:
    return gs(la(z,i),la(z,j),dl(z,i,j))
@table(nl(0),nl(0))
def HM(i: Nat, j: Nat) -> Real:
    return -ms*gl(la(0,i),la(0,j),dl(0,i,j))-WM(0,i,j)
@table(nl(0),nl(0))
def H2(i: Nat, j: Nat) -> Real:
    return ms*ms*gq(la(0,i),la(0,j),dl(0,i,j))+ms*(LW(i,j)+LW(j,i))+WM(2,i,j)
@table(nV(),nl(0))
def SV(r: Nat, a: Nat) -> Real:
    return sum(V(r,b)*SM(0,a,b) for b in range(nl(0)))
def vg(r: Nat, s: Nat) -> Real:
    return sum(V(r,a)*SV(s,a) for a in range(nl(0)))
@table(cn(2),ofs(3))
def FU(k: Nat, r: Nat) -> Real:
    return vg(r,ofs(5)+k)
@table(cn(2),nl(0))
def rv(k: Nat, a: Nat) -> Real:
    return kp()*V(ofs(5)+k,a)+sum(FU(k,ofs(1)+i)*V(ofs(1)+i,a) for i in range(cn(1)))-sum(FU(k,ofs(0)+i)*V(ofs(0)+i,a) for i in range(cn(0)))-V(ofs(2)+k,a)
@table(cn(2),nl(0))
def RG(k: Nat, b: Nat) -> Real:
    return sum(V(ofs(5)+k,a)*HM(b,a)+rv(k,a)*SM(0,b,a) for a in range(nl(0)))
@table(cn(2),nl(0))
def RH(k: Nat, b: Nat) -> Real:
    return sum(V(ofs(5)+k,a)*H2(b,a)+rv(k,a)*HM(b,a) for a in range(nl(0)))
@table(cn(2),nl(0))
def VU(k: Nat, b: Nat) -> Real:
    return sum(V(ofs(5)+k,a)*WM(1,b,a) for a in range(nl(0)))
assert 0<sg1() and thc()<ms and psd(cn(2),lambda k,l: (real(1) if k==l else real(0))-FU(l,ofs(2)+k)+sum(V(ofs(5)+k,a)*RG(l,a) for a in range(nl(0)))-2*sum(V(ofs(5)+k,a)*VU(l,a) for a in range(nl(0)))-sum(V(ofs(5)+k,a)*RH(l,a)+rv(k,a)*RG(l,a) for a in range(nl(0)))/sg1())
@table(nM())
def fs(j: Nat) -> Real:
    return sqrt(2*ma(j)*cd(2,j)/(cp*r3(ma(j))))
@table(nl(0),nl(0))
def CM(a: Nat, b: Nat) -> Real:
    return gC(la(0,a),la(0,b),dl(0,a,b))
@table(ofs(2),nl(0))
def CV(r: Nat, a: Nat) -> Real:
    return sum(V(r,b)*CM(a,b) for b in range(nl(0)))
@table(nM()+cn(0),nl(0))
def DF(j: Nat, a: Nat) -> Real:
    return fs(j)*gC(ma(j),la(0,a),dm(j,lx(0,a,0),lx(0,a,1),lx(0,a,2))) if j<nM() else CV(ofs(0)+(j-nM()),a)
@table(nM()+cn(0),ofs(2))
def DV(j: Nat, r: Nat) -> Real:
    return sum(V(r,a)*DF(j,a) for a in range(nl(0)))
def DD(j: Nat, k: Nat) -> Real:
    return (fs(j)*fs(k)*gC(ma(j),ma(k),dm(j,mx(k,0),mx(k,1),mx(k,2))) if j<nM() else DV(k,ofs(0)+(j-nM()))) if k<nM() else DV(j,ofs(0)+(k-nM()))
@table(cn(1),cn(1))
def DP(k: Nat, l: Nat) -> Real:
    return sum(V(ofs(1)+k,a)*CV(ofs(1)+l,a) for a in range(nl(0)))
c4 = 4*pi*(ms-thc())
@table(nM()+cn(0),cn(1))
def DE(j: Nat, k: Nat) -> Real:
    return tm(j,k)+(sum(tm(j,l)*DP(k,l) for l in range(cn(1)))-2*DV(j,ofs(1)+k))/c4
assert psd(nM()+cn(0),lambda j,k: (real(1) if j==k else real(0))-DD(j,k)/c4-sum(tm(j,l)*DE(k,l) for l in range(cn(1))))
@table(5,9,40,nl(0))
def HO(l: Nat, m: Nat, a: Nat, i: Nat) -> Real:
    return hv(l,m,lx(0,i,0),lx(0,i,1),lx(0,i,2))/sqrt(hn(l,m))*cf(l,ex(l,a),la(0,i))*gk(ex(l,a),la(0,i),d2(lx(0,i,0),lx(0,i,1),lx(0,i,2)))
@table(ofs(5),5,9,40)
def Hf(r: Nat, l: Nat, m: Nat, a: Nat) -> Real:
    return sum(V(r,i)*HO(l,m,a,i) for i in range(nl(0))) if m<2*l+1 and a<nr(l) else 0
def sn(t: Nat) -> Real:
    return real(1) if t==1 or t==4 else -real(1)
res4 = sum(sn(t)*sum(sum(sn(u)*sum(vg(ofs(t)+i,ofs(u)+j)**2 for j in range(cn(u))) for u in range(5)) for i in range(cn(t))) for t in range(5))-2*sum(sn(t)*sum(sum(KK(3,l,a,b)*(Hf(ofs(t)+i,l,m,a)*Hf(ofs(t)+i,l,m,b)) for l in range(5) for m in range(2*l+1) for a in range(nr(l)) for b in range(nr(l))) for i in range(cn(t))) for t in range(5))+FF(3)
EY = sum(vg(ofs(3)+i,ofs(3)+i) for i in range(cn(3)))
w0 = sum(Zc(c)*c0(c) for c in range(7))+sum(max(Zc(cid(j))*abs(nu(j))-vv(j)-cd(0,j)-cd(1,j),0) for j in range(nJ()))
EJ = sum(vv(i)*sum(vv(j)*gl(ma(i),ma(j),dm(i,mx(j,0),mx(j,1),mx(j,2))) for j in range(nJ())) for i in range(nJ()))/(8*pi)
EN = sum(Zc(i)*Zc(i+1+j)/sqrt(d2(2.992*cu(i,0)-2.992*cu(i+1+j,0),2.992*cu(i,1)-2.992*cu(i+1+j,1),2.992*cu(i,2)-2.992*cu(i+1+j,2))) for i in range(7) for j in range(6-i))
lower = 2*(EX-EY-4*show(sqrt(res4))-15*(kp()+ka(1)+c0(7)/2+w0))+EJ+EN
# ---- Upper bound
@table(2,15,15)
def UG(s: Nat, i: Nat, j: Nat) -> Real:
    return sum(uc(s,i,a)*sum(uc(s,j,b)*SM(1,a,b) for b in range(nl(1))) for a in range(nl(1)))
@table(2,15,15)
def UT(s: Nat, i: Nat, a: Nat) -> Real:
    return (real(1) if a==i else real(0))-sum(sum(UT(s,j,b)*UG(s,b,i) for b in range(15))/sum(UT(s,j,b)*sum(UT(s,j,c)*UG(s,b,c) for c in range(15)) for b in range(15))*UT(s,j,a) for j in range(i))
@table(2,15)
def UN(s: Nat, j: Nat) -> Real:
    return sum(UT(s,j,b)*sum(UT(s,j,c)*UG(s,b,c) for c in range(15)) for b in range(15))
@table(2,15,nl(1))
def UC(s: Nat, i: Nat, a: Nat) -> Real:
    return sum(UT(s,i,j)*uc(s,j,a) for j in range(15))/sqrt(UN(s,i))
@table(2,nl(1),nl(1))
def UD(s: Nat, a: Nat, b: Nat) -> Real:
    return sum(UC(s,i,a)*UC(s,i,b) for i in range(15))
@table(nl(1),nl(1))
def UK(a: Nat, b: Nat) -> Real:
    return gk(la(1,a),la(1,b),dl(1,a,b))
@table(nl(1),nl(1),3)
def UX(a: Nat, b: Nat, c: Nat) -> Real:
    return PX(1,a,b,c)
def UH(a: Nat, b: Nat) -> Real:
    return -gl(la(1,a),la(1,b),dl(1,a,b))/2-UK(a,b)*sum(Zc(k)*(2*pi/(la(1,a)+la(1,b))*boys(0,(la(1,a)+la(1,b))*d2(UX(a,b,0)-2.992*cu(k,0),UX(a,b,1)-2.992*cu(k,1),UX(a,b,2)-2.992*cu(k,2)))) for k in range(7))
def UE(a: Nat, b: Nat, c: Nat, d: Nat) -> Real:
    return UK(a,b)*UK(c,d)*gC(la(1,a)+la(1,b),la(1,c)+la(1,d),d2(UX(a,b,0)-UX(c,d,0),UX(a,b,1)-UX(c,d,1),UX(a,b,2)-UX(c,d,2)))
def UW(a: Nat, b: Nat, c: Nat, d: Nat) -> Real:
    return (UD(0,a,b)+UD(1,a,b))*(UD(0,c,d)+UD(1,c,d))-(UD(0,a,c)*UD(0,b,d)+UD(0,a,d)*UD(0,b,c)+UD(1,a,c)*UD(1,b,d)+UD(1,a,d)*UD(1,b,c))/2
upper = sum((UD(0,a,b)+UD(1,a,b))*UH(a,b) for a in range(nl(1)) for b in range(nl(1)))+sum(wt(a,c)*sum(wt(a,b)*sum(wt(c,d)*(UW(a,b,c,d)*UE(a,b,c,d)) for d in range(c+1)) for b in range(a+1)) for a in range(nl(1)) for c in range(a+1))/2+EN
assert all(0<UN(s,i) for s in range(2) for i in range(15)) and show(upper)<-1152.542 and -1156.4653<=show(lower)
```

The certificate's arrays, by value or by size: nJ = 354; nM = 1794; nX = 141; xg: 144; Jn = [71, 236]; cid: 354; perm: 3 × 1794; mad: 1794; mu: 1794 × 3; cd: 3 × 1794; nu: 354; vv: 354; thc = 0.20429961592792473; kp = 0.11009255764228446; sg1 = 0.05009255764228446; V: 1128 × 1337; cn = [222, 267, 213, 15, 198, 213]; ofs = [0, 222, 489, 702, 717, 915, 1128]; nV = 1128; tm: 2016 × 267; nG = [1350, 800]; nW = 14; nE = 21; nP = 10; nQ = 13; nR = 53721; nr = [40, 34, 30, 27, 26]; nb = [14, 10, 8, 6, 5]; nl = [1337, 151]; ri: 53721; rj: 53721; rid: 1337 × 1337; rot: 1337 × 1337; eP = 0.3118536792384998; kP = 0.5216310639610023; tau = 0.018146320761500183; sg2 = 0.03; theta = 0.119999; alpha = 1.001; rhoP = 0.119879001; rhoQ = 1.240264944272466; gad: 2 × 2 × 1350; gsd: 2 × 1350; gc: 2 × 1350; esd: 35; ec: 35; exd: 5 × 40; Bd: 5 × 40 × 40; X: 5 × 40 × 40; Kd: 4 × 5 × 40 × 40; psd_ = [0.05, 0.1, 0.18, 0.32, 0.58, 1.05, 2.0, 4.0, 9.0, 30.0]; pad: 13; pz: 10 × 13 × 13; c0 = [2e-05, 2e-05, 2e-05, 2e-05, 2e-05, 2e-05, 2e-05, 0.092813298904507]; lad: 2 × 1337; lx: 2 × 1337 × 3; uc: 2 × 15 × 151.

The calls to `show` printed:

```text
[0.001899165225266996430419919 +/- 2.54e-10]
[0.03102845403544530709967220 +/- 3.26e-13]
[0.01937830871960001533071960 +/- 4.16e-9]
[0.09197315496945305396403469 +/- 1.49e-9]
[1.227990211587008039488402 +/- 2.77e-22]
[0.01286166786714566389513672 +/- 2.91e-19]
[-1152.542467774917784889197 +/- 3.36e-18]
[-1156.465278289468710415344 +/- 1.12e-9]
```

## Proof

Comments that start with `-->` or `/->` are Lean's own output: what is new in the first goal and its hypotheses before the next tactic, apart from very long entries. In them, … is a subterm that hasn't changed since that goal or hypothesis was last shown.

```lean
noncomputable section
open MeasureTheory Real Filter Topology Finset
open scoped RealInnerProductSpace
set_option maxHeartbeats 1000000
namespace HF
section
variable {F G : Type} [NormedAddCommGroup F] [NormedSpace ℝ F] [NormedAddCommGroup G] [NormedSpace ℝ G]
def dd (v : F) (f : F → ℝ) (x : F) : ℝ := fderiv ℝ f x v
def Sm (W : F → ℝ) : ℕ → (F → ℝ) → Prop
  | 0, _ => True
  | n+1, f => (∃ C, 0 ≤ C ∧ ∀ x, |f x| ≤ C * W x) ∧ Differentiable ℝ f ∧ ∀ v, Sm W n (dd v f)
variable {f g W V : F → ℝ}
lemma dd_add (hf : Differentiable ℝ f) (hg : Differentiable ℝ g) (v) : dd v (fun x => f x + g x) = fun x => dd v f x + dd v g x := by
  ext x; simp [dd, fderiv_fun_add (hf x) (hg x)]
lemma dd_mul (hf : Differentiable ℝ f) (hg : Differentiable ℝ g) (v) : dd v (fun x => f x * g x) = fun x => dd v f x * g x + f x * dd v g x := by
  ext x; simp [dd, fderiv_fun_mul (hf x) (hg x)]; ring
lemma dd_const (c : ℝ) (v : F) : dd v (fun _ => c) = fun _ => 0 := by ext; simp [dd]
lemma dd_line (hf : Differentiable ℝ f) (x v) (t : ℝ) : HasDerivAt (fun t : ℝ => f (x + t • v)) (dd v f (x + t • v)) t := by
  have h : HasDerivAt (fun t : ℝ => x + t • v) v t := by simpa using ((hasDerivAt_id t).smul_const v).const_add x
  exact (hf _).hasFDerivAt.comp_hasDerivAt t h
lemma dd_eq (hf : Differentiable ℝ f) {x v d} (h : HasDerivAt (fun t : ℝ => f (x + t • v)) d 0) : dd v f x = d := by
  simpa using (dd_line hf x v 0).unique h
lemma dd_l0 (hf : Differentiable ℝ f) (x v) : HasDerivAt (fun t : ℝ => f (x + t • v)) (dd v f x) 0 := by simpa using dd_line hf x v 0
lemma dd_comp (hf : Differentiable ℝ f) (L : G →L[ℝ] F) (v) : dd v (fun x => f (L x)) = fun x => dd (L v) f (L x) := by
  ext x; apply dd_eq (by fun_prop); simpa using dd_l0 hf (L x) (L v)
lemma Sm.pred {n} (h : Sm W (n+1) f) : Sm W n f := by
  induction n generalizing f with
  --> h : Sm W (0 + 1) f  ⊢ Sm W 0 f
  | zero => trivial
  --> ih : ∀ {f : F → ℝ}, Sm W (n + 1) f → Sm W n f;  h : Sm W (n + 1 + 1) f  ⊢ Sm W (n + 1) f
  | succ n ih => exact ⟨h.1, h.2.1, fun v => ih (h.2.2 v)⟩
lemma Sm.add {n} (h : Sm W n f) (k : Sm W n g) : Sm W n fun x => f x + g x := by
  induction n generalizing f g with
  --> h : Sm W 0 f;  k : Sm W 0 g  ⊢ Sm W 0 fun x => f x + g x
  | zero => trivial
  | succ n ih =>
    --> ih : ∀ {f g : F → ℝ}, Sm W n f → Sm W n g → Sm W n fun x => f x + g x;  h : Sm W (n + 1) f
    --> k : Sm W (n + 1) g  ⊢ Sm W (n + 1) fun x => f x + g x
    obtain ⟨⟨C,c,a⟩,d,e⟩ := h; obtain ⟨⟨C',c',a'⟩,d',e'⟩ := k
    --> C : ℝ;  c : 0 ≤ C;  a : ∀ (x : F), |f x| ≤ C * W x;  d : Differentiable ℝ f
    --> e : ∀ (v : F), Sm W n (dd v f);  C' : ℝ;  c' : 0 ≤ C';  a' : ∀ (x : F), |g x| ≤ C' * W x
    --> d' : Differentiable ℝ g;  e' : ∀ (v : F), Sm W n (dd v g)
    exact ⟨⟨C+C', by positivity, fun x => by linarith [a x, a' x, abs_add_le (f x) (g x)]⟩, d.add d', fun v => by rw [dd_add d d']; /-> v : F  ⊢ Sm W n fun x => dd v f x + dd v g x -/ exact ih (e v) (e' v)⟩
lemma Sm.mul {n} (h : Sm W n f) (k : Sm V n g) : Sm (fun x => W x * V x) n fun x => f x * g x := by
  induction n generalizing f g with
  --> h : Sm W 0 f;  k : Sm V 0 g  ⊢ Sm (fun x => W x * V x) 0 fun x => f x * g x
  | zero => trivial
  | succ n ih =>
    --> ih : ∀ {f g : F → ℝ}, Sm W n f → Sm V n g → Sm (fun x => W x * V x) n fun x => f x * g x
    --> h : Sm W (n + 1) f;  k : Sm V (n + 1) g  ⊢ Sm (fun x => W x * V x) (n + 1) fun x => f x * g x
    have ⟨⟨C,c,a⟩,d,e⟩ := h; have ⟨⟨C',c',a'⟩,d',e'⟩ := k
    --> C : ℝ;  c : 0 ≤ C;  a : ∀ (x : F), |f x| ≤ C * W x;  d : Differentiable ℝ f
    --> e : ∀ (v : F), Sm W n (dd v f);  C' : ℝ;  c' : 0 ≤ C';  a' : ∀ (x : F), |g x| ≤ C' * V x
    --> d' : Differentiable ℝ g;  e' : ∀ (v : F), Sm V n (dd v g)
    refine ⟨⟨C*C', by positivity, fun x => ?_⟩, d.mul d', fun v => by rw [dd_mul d d']; /-> v : F  ⊢ Sm (fun x => W x * V x) n fun x => dd v f x * g x + f x * dd v g x -/ exact (ih (e v) k.pred).add (ih h.pred (e' v))⟩
    --> x : F  ⊢ |(fun x => f x * g x) x| ≤ C * C' * (fun x => W x * V x) x
    rw [abs_mul]; /-> ⊢ |f x| * |g x| ≤ C * C' * (fun x => W x * V x) x -/ linarith [mul_le_mul (a x) (a' x) (abs_nonneg _) ((abs_nonneg _).trans (a x))]
lemma Sm.comp {n} (h : Sm W n f) (L : G →L[ℝ] F) : Sm (fun x => W (L x)) n fun x => f (L x) := by
  induction n generalizing f with
  --> h : Sm W 0 f  ⊢ Sm (fun x => W (L x)) 0 fun x => f (L x)
  | zero => trivial
  | succ n ih =>
    --> ih : ∀ {f : F → ℝ}, Sm W n f → Sm (fun x => W (L x)) n fun x => f (L x);  h : Sm W (n + 1) f
    --> ⊢ Sm (fun x => W (L x)) (n + 1) fun x => f (L x)
    have ⟨⟨C,c,a⟩,d,e⟩ := h
    --> C : ℝ;  c : 0 ≤ C;  a : ∀ (x : F), |f x| ≤ C * W x;  d : Differentiable ℝ f
    --> e : ∀ (v : F), Sm W n (dd v f)
    exact ⟨⟨C,c,fun x => a _⟩, by fun_prop, fun v => by rw [dd_comp d]; /-> v : G  ⊢ Sm (fun x => W (L x)) n fun x => dd (L v) f (L x) -/ exact ih (e _)⟩
lemma Sm.mono {n} (h : Sm W n f) (k : ∀ x, W x ≤ V x) : Sm V n f := by
  induction n generalizing f with
  --> h : Sm W 0 f  ⊢ Sm V 0 f
  | zero => trivial
  | succ n ih =>
    --> ih : ∀ {f : F → ℝ}, Sm W n f → Sm V n f;  h : Sm W (n + 1) f  ⊢ Sm V (n + 1) f
    have ⟨⟨C,c,a⟩,d,e⟩ := h
    --> C : ℝ;  c : 0 ≤ C;  a : ∀ (x : F), |f x| ≤ C * W x;  d : Differentiable ℝ f
    --> e : ∀ (v : F), Sm W n (dd v f)
    exact ⟨⟨C,c,fun x => (a x).trans (by gcongr; exact k x)⟩, d, fun v => ih (e _)⟩
lemma Sm.zero {n} : Sm W n fun _ => 0 := by
  induction n with
  --> ⊢ Sm W 0 fun x => 0
  | zero => trivial
  --> ih : Sm W n fun x => 0  ⊢ Sm W (n + 1) fun x => 0
  | succ n ih => exact ⟨⟨0, by simp⟩, by fun_prop, fun v => by rwa [dd_const]⟩
lemma Sm.const {n} (c : ℝ) : Sm (fun _ : F => 1) n fun _ => c := by
  cases n; trivial; /-> ⊢ Sm (fun x => 1) (n✝ + 1) fun x => c -/ exact ⟨⟨|c|, by simp⟩, by fun_prop, fun v => by rw [dd_const]; /-> v : F  ⊢ Sm (fun x => 1) n✝ fun x => 0 -/ exact .zero⟩
def Nice (f : F → ℝ) := ∀ s n, Sm (fun x => exp (s * ‖x‖)) n f
def Mult (f : F → ℝ) := ∃ s, ∀ n, Sm (fun x => exp (s * ‖x‖)) n f
lemma Mult.const (c : ℝ) : Mult fun _ : F => c := ⟨0, fun n => (Sm.const c).mono (by simp)⟩
lemma Mult.lin (L : F →L[ℝ] ℝ) : Mult fun x => L x := by
  refine ⟨1, fun n => ?_⟩
  --> n : ℕ  ⊢ Sm (fun x => rexp (1 * ‖x‖)) n fun x => L x
  cases n; /-> ⊢ Sm (fun x => rexp (1 * ‖x‖)) 0 fun x => L x -/ trivial
  --> ⊢ Sm (fun x => rexp (1 * ‖x‖)) (n✝ + 1) fun x => L x
  refine ⟨⟨‖L‖, by simp, fun x => (L.le_opNorm x).trans (by gcongr; linarith [add_one_le_exp (1*‖x‖)])⟩, by fun_prop, fun v => ?_⟩
  --> v : F  ⊢ Sm (fun x => rexp (1 * ‖x‖)) n✝ (dd v fun x => L x)
  rw [show dd v (fun x => L x) = fun _ => L v by ext; /-> ⊢ dd v (fun x => L x) x✝ = L v -/ simp [dd]]
  --> ⊢ Sm (fun x => rexp (1 * ‖x‖)) n✝ fun x => L v
  exact (Sm.const _).mono (by simp)
lemma Mult.add (h : Mult f) (k : Mult g) : Mult fun x => f x + g x := by
  obtain ⟨s,h⟩ := h; obtain ⟨t,k⟩ := k
  --> s : ℝ;  h : ∀ (n : ℕ), Sm (fun x => rexp (s * ‖x‖)) n f;  t : ℝ
  --> k : ∀ (n : ℕ), Sm (fun x => rexp (t * ‖x‖)) n g
  exact ⟨max s t, fun n => ((h n).mono fun x => by gcongr; simp).add ((k n).mono fun x => by gcongr; /-> n : ℕ;  x : F  ⊢ t ≤ max s t -/ simp)⟩
lemma Mult.mul (h : Mult f) (k : Mult g) : Mult fun x => f x * g x := by
  obtain ⟨s,h⟩ := h; obtain ⟨t,k⟩ := k
  --> s : ℝ;  h : ∀ (n : ℕ), Sm (fun x => rexp (s * ‖x‖)) n f;  t : ℝ
  --> k : ∀ (n : ℕ), Sm (fun x => rexp (t * ‖x‖)) n g
  exact ⟨s+t, fun n => ((h n).mul (k n)).mono (by simp [add_mul, exp_add])⟩
lemma Mult.pow (h : Mult f) (n : ℕ) : Mult fun x => f x ^ n := by
  induction n with
  --> ⊢ Mult fun x => f x ^ 0
  | zero => simpa using Mult.const 1
  --> ih : Mult fun x => f x ^ n  ⊢ Mult fun x => f x ^ (n + 1)
  | succ n ih => exact ih.mul h
lemma Mult.sm (h : Mult f) {n} (k : ∀ s, Sm (fun x => exp (s * ‖x‖)) n g) (s) : Sm (fun x => exp (s * ‖x‖)) n fun x => f x * g x := by
  obtain ⟨t,h⟩ := h
  --> t : ℝ;  h : ∀ (n : ℕ), Sm (fun x => rexp (t * ‖x‖)) n f
  exact ((h n).mul (k (s-t))).mono fun x => by rw [← exp_add, exp_le_exp]; /-> x : F  ⊢ t * ‖x‖ + (s - t) * ‖x‖ ≤ s * ‖x‖ -/ linarith
lemma Mult.nice (h : Mult f) (k : Nice g) : Nice fun x => f x * g x := fun s n => h.sm (k · n) s
lemma Nice.mult (h : Nice f) : Mult f := ⟨0, h 0⟩
lemma Nice.multc (h : Nice f) (L : G →L[ℝ] F) : Mult fun x => f (L x) := ⟨0, fun n => ((h 0 n).comp L).mono (by simp)⟩
lemma Nice.tens (h : Nice f) {g : G → ℝ} (k : Nice g) : Nice fun x : F × G => f x.1 * g x.2 := fun s n =>
  (((h (-|s|) n).comp (.fst ℝ F G)).mul ((k (-|s|) n).comp (.snd ℝ F G))).mono fun x => by
    --> ⊢ rexp (-|s| * ‖(ContinuousLinearMap.fst ℝ F G) x‖) * rexp (-|s| * ‖(ContinuousLinearMap.snd ℝ F G) x‖) ≤ rexp (s * ‖x‖)
    rw [← exp_add, exp_le_exp]
    --> ⊢ -|s| * ‖(ContinuousLinearMap.fst ℝ F G) x‖ + -|s| * ‖(ContinuousLinearMap.snd ℝ F G) x‖ ≤ s * ‖x‖
    have : ‖x‖ ≤ ‖x.1‖ + ‖x.2‖ := by simp [Prod.norm_def]
    change -|s| * ‖x.1‖ + -|s| * ‖x.2‖ ≤ _
    --> ⊢ -|s| * ‖x.1‖ + -|s| * ‖x.2‖ ≤ s * ‖x‖
    nlinarith [abs_nonneg s, neg_abs_le s, norm_nonneg x]
lemma nice_cs (h : ContDiff ℝ (⊤ : ℕ∞) f) (k : HasCompactSupport f) : Nice f := by
  intro s n
  --> s : ℝ;  n : ℕ  ⊢ Sm (fun x => rexp (s * ‖x‖)) n f
  induction n generalizing f with
  --> ⊢ Sm (fun x => rexp (s * ‖x‖)) 0 f
  | zero => trivial
  | succ n ih =>
    --> ih : ∀ {f : F → ℝ}, ContDiff ℝ (↑⊤) f → HasCompactSupport f → Sm (fun x => rexp (s * ‖x‖)) n f
    --> ⊢ Sm (fun x => rexp (s * ‖x‖)) (n + 1) f
    have hc := h.continuous
    --> hc : Continuous[PseudoMetricSpace.toUniformSpace.toTopologicalSpace, _] f
    obtain ⟨C,c⟩ := (k.mul_right (f' := fun x => exp (-(s*‖x‖)))).exists_bound_of_continuous (by fun_prop)
    --> C : ℝ;  c : ∀ (x : F), ‖(f * fun x => rexp (-(s * ‖x‖))) x‖ ≤ C
    refine ⟨⟨C, (norm_nonneg _).trans (c 0), fun x => ?_⟩, h.differentiable (by simp), fun v => ih ((h.fderiv_right (by simp)).clm_apply contDiff_const) (k.fderiv_apply ℝ v)⟩
    --> x : F  ⊢ |f x| ≤ C * (fun x => rexp (s * ‖x‖)) x
    simpa [exp_neg, ← div_eq_mul_inv, div_le_iff₀ (exp_pos _)] using c x
variable (F) in
def NS : Submodule ℝ (F → ℝ) where
  carrier := {f | Nice f}
  add_mem' h k s n := (h s n).add (k s n)
  zero_mem' _ _ := Sm.zero
  smul_mem' c _ h := (Mult.const c).nice h
variable (F) in
def N : Type := NS F
instance : AddCommGroup (N F) := inferInstanceAs (AddCommGroup (NS F))
instance : Module ℝ (N F) := inferInstanceAs (Module ℝ (NS F))
instance : FunLike (N F) F ℝ := ⟨fun f => f.1, Subtype.val_injective⟩
def N.mk (f : F → ℝ) (h : Nice f) : N F := ⟨f,h⟩
@[simp] lemma mk_ap (h : Nice f) : ⇑(N.mk f h) = f := rfl
@[ext] lemma N.ext {f g : N F} (h : ∀ x, f x = g x) : f = g := DFunLike.ext _ _ h
lemma N.nice (f : N F) : Nice f := f.2
@[simp] lemma add_ap (f g : N F) (x) : (f+g) x = f x + g x := rfl
@[simp] lemma sub_ap (f g : N F) (x) : (f-g) x = f x - g x := rfl
@[simp] lemma neg_ap (f : N F) (x) : (-f) x = -f x := rfl
@[simp] lemma zero_ap (x) : (0 : N F) x = 0 := rfl
@[simp] lemma smul_ap (c : ℝ) (f : N F) (x) : (c • f) x = c * f x := rfl
@[simp] lemma sum_ap {ι} (s : Finset ι) (f : ι → N F) (x) : (∑ i ∈ s, f i) x = ∑ i ∈ s, f i x :=
  map_sum (⟨⟨fun f : N F => f x, rfl⟩, fun _ _ => rfl⟩ : N F →+ ℝ) f s
@[fun_prop] lemma N.diff (f : N F) : Differentiable ℝ f := (f.nice 0 1).2.1
@[fun_prop] lemma N.cont (f : N F) : Continuous f := f.diff.continuous
lemma N.bd (f : N F) (s) : ∃ C, 0 ≤ C ∧ ∀ x, |f x| ≤ C * exp (s * ‖x‖) := (f.nice s 1).1
lemma N.bdd (f : N F) : ∃ C, 0 ≤ C ∧ ∀ x, |f x| ≤ C := by simpa using f.bd 0
def D (v : F) : N F →ₗ[ℝ] N F where
  toFun f := .mk (dd v f) fun s n => (f.nice s (n+1)).2.2 v
  map_add' f g := N.ext (congrFun (dd_add f.diff g.diff v))
  map_smul' c f := N.ext fun x => dd_eq (c • f).diff ((dd_l0 f.diff x v).const_mul c)
lemma D_l (f : N F) (x v) : HasDerivAt (fun t : ℝ => f (x + t • v)) (D v f x) 0 := dd_l0 f.diff x v
lemma D_eq {f : N F} {x v d e} {p : ℝ → ℝ} (h : HasDerivAt p d 0) (k : ∀ t, f (x + t • v) = p t) (l : d = e) : D v f x = e :=
  dd_eq f.diff (by simpa only [k, l] using h)
def Mu (m : F → ℝ) (h : Mult m) : N F →ₗ[ℝ] N F where
  toFun f := .mk _ (h.nice f.nice)
  map_add' f g := by ext; simp; /-> x✝ : F  ⊢ m x✝ * (f x✝ + g x✝) = m x✝ * f x✝ + m x✝ * g x✝ -/ ring
  map_smul' c f := by ext; simp; /-> x✝ : F  ⊢ m x✝ * (c * f x✝) = c * (m x✝ * f x✝) -/ ring
@[simp] lemma Mu_ap (h : Mult W) (f x) : Mu W h f x = W x * f x := rfl
def pw : N F →ₗ[ℝ] N F →ₗ[ℝ] N F where
  toFun f := Mu f f.nice.mult
  map_add' f g := by ext; simp; /-> x✝ : F  ⊢ (f x✝ + g x✝) * x✝¹ x✝ = f x✝ * x✝¹ x✝ + g x✝ * x✝¹ x✝ -/ ring
  map_smul' c f := by ext; simp; /-> x✝ : F  ⊢ c * f x✝ * x✝¹ x✝ = c * (f x✝ * x✝¹ x✝) -/ ring
@[simp] lemma pw_ap (f g : N F) (x) : pw f g x = f x * g x := rfl
lemma pw_comm (f g : N F) : pw f g = pw g f := by ext; /-> x✝ : F  ⊢ ((pw f) g) x✝ = ((pw g) f) x✝ -/ simp [mul_comm]
lemma D_pw (f g : N F) (v) : D v (pw f g) = pw (D v f) g + pw f (D v g) := N.ext (congrFun (dd_mul f.diff g.diff v))
end
section
variable {F : Type} [NormedAddCommGroup F] [NormedSpace ℝ F] [FiniteDimensional ℝ F] [MeasureSpace F] [BorelSpace F] [(volume : Measure F).IsAddHaarMeasure]
lemma N.int (f : N F) : Integrable f := by
  obtain ⟨C,c,h⟩ := f.bd (-(Module.finrank ℝ F + 1))
  --> C : ℝ;  c : 0 ≤ C;  h : ∀ (x : F), |f x| ≤ C * rexp (-(↑(Module.finrank ℝ F) + 1) * ‖x‖)
  refine ((integrable_one_add_norm (lt_add_one (Module.finrank ℝ F : ℝ))).const_mul C).mono' f.cont.aestronglyMeasurable (.of_forall fun x => (h x).trans (mul_le_mul_of_nonneg_left ?_ c))
  --> x : F  ⊢ rexp (-(↑(Module.finrank ℝ F) + 1) * ‖x‖) ≤ (1 + ‖x‖) ^ (-(↑(Module.finrank ℝ F) + 1))
  rw [rpow_def_of_pos (by positivity), exp_le_exp]
  --> ⊢ -(↑(Module.finrank ℝ F) + 1) * ‖x‖ ≤ log (1 + ‖x‖) * -(↑(Module.finrank ℝ F) + 1)
  have := log_le_sub_one_of_pos (show 0 < 1+‖x‖ by positivity)
  --> this : log (1 + ‖x‖) ≤ 1 + ‖x‖ - 1
  have : (0:ℝ) ≤ Module.finrank ℝ F := by positivity
  nlinarith
lemma N.intb (f : N F) {m : F → ℝ} (h : Continuous m) (C) (b : ∀ x, |m x| ≤ C) : Integrable fun x => m x * f x :=
  f.int.bdd_mul h.aestronglyMeasurable (.of_forall b)
def IW (m : F → ℝ) (h : ∀ f : N F, Integrable fun x => m x * f x) : N F →ₗ[ℝ] ℝ where
  toFun f := ∫ x, m x * f x
  map_add' f g := by simp [mul_add, integral_add (h f) (h g)]
  map_smul' c f := by simp [mul_left_comm _ c, integral_const_mul]
def II : N F →ₗ[ℝ] ℝ where
  toFun f := ∫ x, f x
  map_add' f g := integral_add f.int g.int
  map_smul' c f := integral_const_mul c _
lemma II_eq (f : N F) : II f = ∫ x, f x := rfl
@[reducible] def core : InnerProductSpace.Core ℝ (N F) where
  inner f g := II (pw f g)
  conj_inner_symm f g := by simp [pw_comm f g]
  re_inner_nonneg f := show 0 ≤ ∫ x, f x * f x from integral_nonneg fun x => mul_self_nonneg _
  add_left := by simp
  smul_left := by simp
  definite f h := by
    --> ⊢ f = 0
    have := (integral_eq_zero_iff_of_nonneg (f := pw f f) (fun x => mul_self_nonneg _) (N.int _)).1 h
    --> this : ⇑((pw f) f) =ᵐ[volume] 0
    have := ((pw f f).cont.ae_eq_iff_eq volume continuous_zero).1 this
    --> this : ⇑((pw f) f) = 0
    ext x; /-> x : F  ⊢ f x = 0 x -/ simpa using congrFun this x
instance : NormedAddCommGroup (N F) := @InnerProductSpace.Core.toNormedAddCommGroup ℝ _ _ _ _ core
instance : InnerProductSpace ℝ (N F) := InnerProductSpace.ofCore (core (F := F)).toCore
lemma ip (f g : N F) : ⟪f,g⟫ = ∫ x, f x * g x := rfl
lemma ipI (f g : N F) : ⟪f,g⟫ = II (pw f g) := rfl
lemma II_le {f g : N F} (h : ∀ x, f x ≤ g x) : II f ≤ II g := integral_mono f.int g.int h
lemma ip_c {f g h k : N F} (e : ∀ x, f x * g x = h x * k x) : ⟪f,g⟫ = ⟪h,k⟫ := by simp only [ip, e]
lemma ibp (f g : N F) (v) : ⟪f, D v g⟫ = -⟪D v f, g⟫ :=
  integral_mul_fderiv_eq_neg_fderiv_mul_of_integrable (pw (D v f) g).int (pw f (D v g)).int (pw f g).int (fun x _ => f.diff x) (fun x _ => g.diff x)
end

abbrev E := Space
instance : (volume : Measure (E × E)).IsAddHaarMeasure := Measure.prod.instIsAddHaarMeasure _ _
abbrev O := N E
abbrev K := N (E × E)
def ee (k : Fin 3) : E := EuclideanSpace.single k 1
@[simp] lemma ee_ap (k j) : ee k j = if j = k then 1 else 0 := by simp [ee]
lemma nsq (x : E) : ‖x‖^2 = x 0^2 + x 1^2 + x 2^2 := by simp [EuclideanSpace.norm_sq_eq, Fin.sum_univ_three]
lemma ipe (x : E) (k) : ⟪x, ee k⟫ = x k := by simp [ee, EuclideanSpace.inner_single_right]
def tn : O →ₗ[ℝ] O →ₗ[ℝ] K := LinearMap.mk₂ ℝ (fun f g => .mk _ (f.nice.tens g.nice))
  (by intros; ext; simp; ring) (by intros; ext; simp; ring) (by intros; ext; simp; ring) (by intros; ext; simp; /-> c✝ : ℝ;  m✝ n✝ : O;  x✝ : E × E  ⊢ m✝ x✝.1 * (c✝ * n✝ x✝.2) = c✝ * (m✝ x✝.1 * n✝ x✝.2) -/ ring)
@[simp] lemma tn_ap (f g x) : tn f g x = f x.1 * g x.2 := rfl
lemma ip_tn (a b c d) : ⟪tn a b, tn c d⟫ = ⟪a,c⟫ * ⟪b,d⟫ := by
  simp only [ip, ← integral_prod_mul]; congr 1; ext; simp; /-> x✝ : E × E  ⊢ a x✝.1 * b x✝.2 * (c x✝.1 * d x✝.2) = a x✝.1 * c x✝.1 * (b x✝.2 * d x✝.2) -/ ring
def sw : K →ₗ[ℝ] K where
  toFun f := .mk (fun x => f x.swap) fun s n => ((f.nice s n).comp (ContinuousLinearEquiv.prodComm ℝ E E).toContinuousLinearMap).mono (by simp [Prod.norm_def, max_comm])
  map_add' _ _ := rfl
  map_smul' _ _ := rfl
@[simp] lemma sw_ap (f x) : sw f x = f (x.2,x.1) := rfl
@[simp] lemma sw_sw (f) : sw (sw f) = f := rfl
@[simp] lemma sw_tn (f g) : sw (tn f g) = tn g f := by ext; /-> x✝ : E × E  ⊢ (sw ((tn f) g)) x✝ = ((tn g) f) x✝ -/ simp [mul_comm]
lemma ip_sw (f g) : ⟪sw f, g⟫ = ⟪f, sw g⟫ := integral_prod_swap (fun x : E × E => f x * sw g x)
lemma D_tn (f g v) : D v (tn f g) = tn (D v.1 f) g + tn f (D v.2 g) := by
  ext x; /-> x : E × E  ⊢ ((D v) ((tn f) g)) x = ((tn ((D v.1) f)) g + (tn f) ((D v.2) g)) x -/ exact D_eq ((D_l f x.1 v.1).mul (D_l g x.2 v.2)) (fun _ => rfl) (by simp)
@[simp] lemma D_zero (f : O) : D 0 f = 0 := by ext x; /-> x : E  ⊢ ((D 0) f) x = 0 x -/ exact map_zero (fderiv ℝ f x)
lemma D_sw (f v) : D v (sw f) = sw (D v.swap f) := by
  ext x; /-> x : E × E  ⊢ ((D v) (sw f)) x = (sw ((D v.swap) f)) x -/ exact D_eq (D_l f x.swap v.swap) (fun _ => rfl) rfl
lemma fub (f : K) : II f = ∫ x, ∫ y, f (x,y) := integral_prod _ f.int
def ga (a : ℝ) (A x : E) : ℝ := exp (-a * ‖x-A‖^2)
lemma ga_pos (a A x) : 0 < ga a A x := exp_pos _
lemma ga_le {a} (h : 0 ≤ a) (A x) : ga a A x ≤ 1 := exp_le_one_iff.2 (by nlinarith [sq_nonneg ‖x-A‖])
lemma nsq_l (x v : E) : HasDerivAt (fun t : ℝ => ‖x + t • v‖^2) (2*⟪x,v⟫) 0 := by
  simpa using (((hasDerivAt_id (0:ℝ)).smul_const v).const_add x).norm_sq
lemma ga_l (a A x v) : HasDerivAt (fun t : ℝ => ga a A (x + t • v)) (-2*a*⟪x-A,v⟫ * ga a A x) 0 := by
  simp only [ga, add_sub_right_comm]
  --> ⊢ HasDerivAt (fun t => rexp (-a * ‖x - A + t • v‖ ^ 2)) (-2 * a * ⟪x - A, v⟫ * rexp (-a * ‖x - A‖ ^ 2)) 0
  exact ((nsq_l (x-A) v).const_mul (-a)).exp.congr_deriv (by simp; /-> ⊢ rexp (-(a * ‖x - A‖ ^ 2)) * (a * (2 * ⟪x - A, v⟫)) = 2 * a * ⟪x - A, v⟫ * rexp (-(a * ‖x - A‖ ^ 2)) -/ ring)
lemma ga_nice {a} (h : 0 < a) (A) : Nice (ga a A) := by
  have d : Differentiable ℝ (ga a A) := (((differentiable_id.sub_const A).norm_sq ℝ).const_mul _).exp
  intro s n
  --> s : ℝ;  n : ℕ  ⊢ Sm (fun x => rexp (s * ‖x‖)) n (ga a A)
  induction n generalizing s with
  --> ⊢ Sm (fun x => rexp (s * ‖x‖)) 0 (ga a A)
  | zero => trivial
  | succ n ih =>
    --> ih : ∀ (s : ℝ), Sm (fun x => rexp (s * ‖x‖)) n (ga a A)
    --> ⊢ Sm (fun x => rexp (s * ‖x‖)) (n + 1) (ga a A)
    refine ⟨⟨exp (a*‖A‖^2 + a*(s/a)^2/2), by positivity, fun x => ?_⟩, d, fun v => ?_⟩
    --> x : E  ⊢ |ga a A x| ≤ rexp (a * ‖A‖ ^ 2 + a * (s / a) ^ 2 / 2) * (fun x => rexp (s * ‖x‖)) x
    · rw [ga, abs_exp, ← exp_add, exp_le_exp]
      --> ⊢ -a * ‖x - A‖ ^ 2 ≤ a * ‖A‖ ^ 2 + a * (s / a) ^ 2 / 2 + s * ‖x‖
      obtain ⟨t,rfl⟩ : ∃ t, s = a*t := ⟨s/a, by field_simp⟩
      --> ⊢ -a * ‖x - A‖ ^ 2 ≤ a * ‖A‖ ^ 2 + a * (a * t / a) ^ 2 / 2 + a * t * ‖x‖
      rw [mul_div_cancel_left₀ _ h.ne']
      --> ⊢ -a * ‖x - A‖ ^ 2 ≤ a * ‖A‖ ^ 2 + a * t ^ 2 / 2 + a * t * ‖x‖
      have : ‖x‖^2 ≤ (‖x-A‖+‖A‖)^2 := by gcongr; /-> ⊢ ‖x‖ ≤ ‖x - A‖ + ‖A‖ -/ exact norm_le_norm_sub_add x A
      have : 0 ≤ ‖x-A‖^2+‖A‖^2+t^2/2+t*‖x‖ := by nlinarith [sq_nonneg (‖x-A‖-‖A‖), sq_nonneg (t+‖x‖)]
      nlinarith
    --> v : E  ⊢ Sm (fun x => rexp (s * ‖x‖)) n (dd v (ga a A))
    · refine (congrArg (Sm _ n) ?_).mpr (((Mult.const (-2*a)).mul ((Mult.lin (innerSL ℝ v)).add (.const (-⟪v,A⟫)))).sm ih s)
      --> ⊢ dd v (ga a A) = fun x => -2 * a * (((innerSL ℝ) v) x + -⟪v, A⟫) * ga a A x
      ext x; rw [dd_eq d (ga_l ..), real_inner_comm, inner_sub_right]; /-> x : E  ⊢ -2 * a * (⟪v, x⟫ - ⟪v, A⟫) * ga a A x = -2 * a * (((innerSL ℝ) v) x + -⟪v, A⟫) * ga a A x -/ rfl
def Ga (a : ℝ) (A : E) : O := if h : 0 < a then .mk _ (ga_nice h A) else 0
lemma Ga_ap {a} (h : 0 < a) (A x) : Ga a A x = ga a A x := by simp [Ga, h]
lemma D_Ga {a} (h : 0 < a) (A x v) : D v (Ga a A) x = -2*a*⟪x-A,v⟫ * ga a A x := D_eq (ga_l a A x v) (fun _ => Ga_ap h ..) rfl
def La : O →ₗ[ℝ] O := ∑ k, D (ee k) ∘ₗ D (ee k)
def TT (f g : O) : ℝ := ∑ k, ⟪D (ee k) f, D (ee k) g⟫
lemma TT_c (f g) : TT f g = TT g f := by simp only [TT, real_inner_comm]
lemma TT_nn (f) : 0 ≤ TT f f := sum_nonneg fun _ _ => real_inner_self_nonneg
lemma ip_La (f g) : ⟪f, La g⟫ = -TT f g := by simp [La, TT, inner_sum, ibp f]
lemma La_ip (f g) : ⟪La f, g⟫ = -TT f g := by rw [real_inner_comm, ip_La, TT_c]
lemma lin_l (x v : ℝ) : HasDerivAt (fun t : ℝ => x + t * v) v 0 := by simpa using ((hasDerivAt_id (0:ℝ)).mul_const v).const_add x
lemma La_Ga {a} (h : 0 < a) (A x) : La (Ga a A) x = (4*a^2*‖x-A‖^2-6*a) * ga a A x := by
  have this (k) : D (ee k) (D (ee k) (Ga a A)) x = (4*a^2*(x k-A k)^2-2*a) * ga a A x :=
    D_eq ((lin_l (-2*a*(x k-A k)) (-2*a)).mul (ga_l a A x (ee k))) (fun t => by rw [D_Ga h, ipe]; simp only [Pi.mul_apply]; congr 1; simp; ring) (by simp [ipe]; /-> k : Fin 3  ⊢ -(2 * a * ga a A x) + 2 * a * (x.ofLp k - A.ofLp k) * (2 * a * (x.ofLp k - A.ofLp k) * ga a A x) = (4 * a ^ 2 * (x.ofLp k - A.ofLp k) ^ 2 - 2 * a) * ga a A x -/ ring)
  simp [La, this, Fin.sum_univ_three, nsq]; /-> ⊢ (4 * a ^ 2 * (x.ofLp 0 - A.ofLp 0) ^ 2 - 2 * a) * ga a A x + (4 * a ^ 2 * (x.ofLp 1 - A.ofLp 1) ^ 2 - 2 * a) * ga a A x + (4 * a ^ 2 * (x.ofLp 2 - A.ofLp 2) ^ 2 - 2 * a) * ga a A x = (4 * a ^ 2 * ((x.ofLp 0 - A.ofLp 0) ^ 2 + (x.ofLp 1 - A.ofLp 1) ^ 2 + (x.ofLp 2 - A.ofLp 2) ^ 2) - 6 * a) * ga a A x -/ ring

def rr (a : ℝ) := 1/(a*√a)
def pp := π*√π
lemma pp_pos : 0 < pp := by unfold pp; positivity
lemma rr_pos {a} (h : 0 < a) : 0 < rr a := by unfold rr; positivity
lemma rr_mul {a} (h : 0 < a) (b) : rr (a*b) = rr a * rr b := by simp only [rr, sqrt_mul h.le]; ring
def mo {R} [CommRing R] (m v : R) : ℕ → R
  | 0 => 1 | 1 => m | n+2 => m * mo m v (n+1) + (n+1)*v*mo m v n
lemma mom_i {a : ℝ} (h : 0 < a) (m : ℝ) (n : ℕ) : Integrable fun x : ℝ => x^n * exp (-a*(x-m)^2) := by
  have this (k : ℕ) : Integrable fun x : ℝ => x^k * exp (-a*x^2) := by
    simpa using integrable_rpow_mul_exp_neg_mul_sq h (s := k) (by linarith [k.cast_nonneg (α := ℝ)])
  have : Integrable fun x : ℝ => (m+x)^n * exp (-a*x^2) := by
    simp only [add_pow, sum_mul]
    --> ⊢ Integrable (fun x => ∑ i ∈ range (n + 1), m ^ i * x ^ (n - i) * ↑(n.choose i) * rexp (-a * x ^ 2)) volume
    exact integrable_finset_sum _ fun i _ => ((this (n-i)).const_mul (m^i*n.choose i)).congr (.of_forall fun x => by ring)
  simpa using this.comp_sub_right m
lemma mom {a : ℝ} (h : 0 < a) (m : ℝ) (n : ℕ) : ∫ x : ℝ, x^n * exp (-a*(x-m)^2) = √(π/a) * mo m (1/(2*a)) n := by
  set J := fun n : ℕ => ∫ x : ℝ, x^n * exp (-a*(x-m)^2) with hJ
  have i := mom_i h m
  --> i : ∀ (n : ℕ), Integrable (fun x => x ^ n * rexp (-a * (x - m) ^ 2)) volume
  have r (n : ℕ) : J (n+1) = m*J n + n/(2*a)*J (n-1) := by
    have j := ((i (n-1)).const_mul n).add ((i n).const_mul (2*a*m))
    --> j : Integrable ((fun x => ↑n * (x ^ (n - 1) * rexp (-a * (x - m) ^ 2))) + fun x => 2 * a * m * (x ^ n * rexp (-a * (x - m) ^ 2))) volume
    have := integral_eq_zero_of_hasDerivAt_of_integrable (fun x => ((hasDerivAt_pow n x).fun_mul ((((hasDerivAt_id' x).sub_const m).fun_pow 2).const_mul (-a)).exp).congr_deriv (by simp; ring)) (j.sub ((i (n+1)).const_mul (2*a))) (i n)
    --> this : ∫ (x : ℝ), (((fun x => ↑n * (x ^ (n - 1) * rexp (-a * (x - m) ^ 2))) + fun x => 2 * a * m * (x ^ n * rexp (-a * (x - m) ^ 2))) - fun x => 2 * a * (x ^ (n + 1) * rexp (-a * (x - m) ^ 2))) x = 0
    rw [integral_sub' j ((i _).const_mul _), integral_add' ((i _).const_mul _) ((i _).const_mul _)] at this
    --> this : ((∫ (a_1 : ℝ), ↑n * (a_1 ^ (n - 1) * rexp (-a * (a_1 - m) ^ 2))) + ∫ (a_1 : ℝ), 2 * a * m * (a_1 ^ n * rexp (-a * (a_1 - m) ^ 2))) - ∫ (a_1 : ℝ), 2 * a * (a_1 ^ (n + 1) * rexp (-a * (a_1 - m) ^ 2)) = 0
    simp only [integral_const_mul] at this
    --> this : ((↑n * ∫ (a_1 : ℝ), a_1 ^ (n - 1) * rexp (-a * (a_1 - m) ^ 2)) + 2 * a * m * ∫ (a_1 : ℝ), a_1 ^ n * rexp (-a * (a_1 - m) ^ 2)) - 2 * a * ∫ (a_1 : ℝ), a_1 ^ (n + 1) * rexp (-a * (a_1 - m) ^ 2) = 0
    change n*J _ + _*J _ - _*J _ = 0 at this
    --> this : ↑n * J (n - 1) + 2 * a * m * J n - 2 * a * J (n + 1) = 0
    field_simp; /-> ⊢ J (n + 1) * 2 * a = m * J n * 2 * a + ↑n * J (n - 1) -/ linarith
  have z : J 0 = √(π/a) := by simp only [hJ, pow_zero, one_mul]; /-> ⊢ ∫ (x : ℝ), rexp (-a * (x - m) ^ 2) = √(π / a) -/ rw [integral_sub_right_eq_self (fun x => exp (-a*x^2)), integral_gaussian]
  change J n = _
  --> ⊢ J n = √(π / a) * mo m (1 / (2 * a)) n
  induction n using Nat.twoStepInduction with
  --> ⊢ J 0 = √(π / a) * mo m (1 / (2 * a)) 0
  | zero => simp [z, mo]
  --> ⊢ J 1 = √(π / a) * mo m (1 / (2 * a)) 1
  | one => simp [r, z, mo, mul_comm]
  --> h : 0 < a✝;  hJ : J = fun n => ∫ (x : ℝ), x ^ n * rexp (-a✝ * (x - m) ^ 2)
  --> i : ∀ (n : ℕ), Integrable (fun x => x ^ n * rexp (-a✝ * (x - m) ^ 2)) volume
  --> r : ∀ (n : ℕ), J (n + 1) = m * J n + ↑n / (2 * a✝) * J (n - 1);  z : J 0 = √(π / a✝)
  --> a : J n = √(π / a✝) * mo m (1 / (2 * a✝)) n;  b : J (n + 1) = √(π / a✝) * mo m (1 / (2 * a✝)) (n + 1)
  --> ⊢ J (n + 2) = √(π / a✝) * mo m (1 / (2 * a✝)) (n + 2)
  | more n a b => rw [r, Nat.add_sub_cancel, a, b, mo]; push_cast; /-> ⊢ m * (√(π / a✝) * mo m (1 / (2 * a✝)) (n + 1)) + (↑n + 1) / (2 * a✝) * (√(π / a✝) * mo m (1 / (2 * a✝)) n) = √(π / a✝) * (m * mo m (1 / (2 * a✝)) (n + 1) + (↑n + 1) * (1 / (2 * a✝)) * mo m (1 / (2 * a✝)) n) -/ ring
abbrev Po (R : Type) := List (R × ℕ × ℕ × ℕ)
def pv {R} [CommRing R] (p : Po R) (a b c : ℕ → R) : R := (p.map fun t => t.1 * (a t.2.1 * b t.2.2.1 * c t.2.2.2)).sum
def pe (p : Po ℝ) (x : E) := pv p (x 0^·) (x 1^·) (x 2^·)
def pm {R} [CommRing R] (p q : Po R) : Po R := p.flatMap fun s => q.map fun t => (s.1*t.1, s.2.1+t.2.1, s.2.2.1+t.2.2.1, s.2.2.2+t.2.2.2)
lemma pe_pm (p q x) : pe (pm p q) x = pe p x * pe q x := by
  induction p with
  --> ⊢ pe (pm [] q) x = pe [] x * pe q x
  | nil => simp [pe, pv, pm]
  | cons s p ih =>
    --> s : ℝ × ℕ × ℕ × ℕ;  p : List (ℝ × ℕ × ℕ × ℕ);  ih : pe (pm p q) x = pe p x * pe q x
    --> ⊢ pe (pm (s :: p) q) x = pe (s :: p) x * pe q x
    simp only [pe, pv, pm, List.flatMap_cons, List.map_append, List.sum_append, List.map_cons, List.sum_cons] at *
    --> ih : (List.map (fun t => t.1 * (x.ofLp 0 ^ t.2.1 * x.ofLp 1 ^ t.2.2.1 * x.ofLp 2 ^ t.2.2.2)) (List.flatMap (fun s => List.map (fun t => (s.1 * t.1, s.2.1 + t.2.1, s.2.2.1 + t.2.2.1, s.2.2.2 + t.2.2.2)) q) p)).sum = (List.map (fun t => t.1 * (x.ofLp 0 ^ t.2.1 * x.ofLp 1 ^ t.2.2.1 * x.ofLp 2 ^ t.2.2.2)) p).sum * (List.map (fun t => t.1 * (x.ofLp 0 ^ t.2.1 * x.ofLp 1 ^ t.2.2.1 * x.ofLp 2 ^ t.2.2.2)) q).sum
    --> ⊢ (long)
    rw [ih, add_mul]; congr 1; rw [← List.sum_map_mul_left, List.map_map]; congr 2; ext; simp; /-> ⊢ s.1 * x✝.1 * (x.ofLp 0 ^ (s.2.1 + x✝.2.1) * x.ofLp 1 ^ (s.2.2.1 + x✝.2.2.1) * x.ofLp 2 ^ (s.2.2.2 + x✝.2.2.2)) = s.1 * (x.ofLp 0 ^ s.2.1 * x.ofLp 1 ^ s.2.2.1 * x.ofLp 2 ^ s.2.2.2) * (x✝.1 * (x.ofLp 0 ^ x✝.2.1 * x.ofLp 1 ^ x✝.2.2.1 * x.ofLp 2 ^ x✝.2.2.2)) -/ ring
lemma mco (k) : Mult fun x : E => x k := Mult.lin (EuclideanSpace.proj k)
lemma pe_m (p) : Mult (pe p) := by
  induction p with
  --> ⊢ Mult (pe [])
  | nil => exact Mult.const 0
  --> s : ℝ × ℕ × ℕ × ℕ;  p : List (ℝ × ℕ × ℕ × ℕ);  ih : Mult (pe p)  ⊢ Mult (pe (s :: p))
  | cons s p ih => exact ((Mult.const _).mul ((((mco 0).pow _).mul ((mco 1).pow _)).mul ((mco 2).pow _))).add ih
lemma int_lp (f : E → ℝ) : ∫ x, f x = ∫ x : Fin 3 → ℝ, f (WithLp.toLp 2 x) :=
  ((PiLp.volume_preserving_toLp (Fin 3)).integral_comp (MeasurableEquiv.toLp 2 _).measurableEmbedding f).symm
lemma pe_int {a} (h : 0 < a) (p m) : ∫ x, pe p x * ga a m x = pp * rr a * pv p (mo (m 0) (1/(2*a))) (mo (m 1) (1/(2*a))) (mo (m 2) (1/(2*a))) := by
  have i (p) : Integrable fun x => pe p x * ga a m x := (N.mk _ ((pe_m p).nice (ga_nice h m))).int
  induction p with
  --> ⊢ ∫ (x : E), pe [] x * ga a m x = pp * rr a * pv [] (mo (m.ofLp 0) (1 / (2 * a))) (mo (m.ofLp 1) (1 / (2 * a))) (mo (m.ofLp 2) (1 / (2 * a)))
  | nil => simp [pe, pv]
  | cons s p ih =>
    --> s : ℝ × ℕ × ℕ × ℕ;  p : List (ℝ × ℕ × ℕ × ℕ)
    --> ih : ∫ (x : E), pe p x * ga a m x = pp * rr a * pv p (mo (m.ofLp 0) (1 / (2 * a))) (mo (m.ofLp 1) (1 / (2 * a))) (mo (m.ofLp 2) (1 / (2 * a)))
    --> ⊢ ∫ (x : E), pe (s :: p) x * ga a m x = pp * rr a * pv (s :: p) (mo (m.ofLp 0) (1 / (2 * a))) (mo (m.ofLp 1) (1 / (2 * a))) (mo (m.ofLp 2) (1 / (2 * a)))
    have e (x) : pe (s::p) x = pe [s] x + pe p x := by simp [pe, pv]
    have e2 (x : E) : pe [s] x * ga a m x = s.1 * ∏ k, (x k^(![s.2.1,s.2.2.1,s.2.2.2] k) * exp (-a*(x k-m k)^2)) := by
      simp [pe, pv, ga, nsq, Fin.prod_univ_three, mul_add, exp_add]; /-> ⊢ s.1 * (x.ofLp 0 ^ s.2.1 * x.ofLp 1 ^ s.2.2.1 * x.ofLp 2 ^ s.2.2.2) * (rexp (-(a * (x.ofLp 0 - m.ofLp 0) ^ 2)) * rexp (-(a * (x.ofLp 1 - m.ofLp 1) ^ 2)) * rexp (-(a * (x.ofLp 2 - m.ofLp 2) ^ 2))) = s.1 * (x.ofLp 0 ^ s.2.1 * rexp (-(a * (x.ofLp 0 - m.ofLp 0) ^ 2)) * (x.ofLp 1 ^ s.2.2.1 * rexp (-(a * (x.ofLp 1 - m.ofLp 1) ^ 2))) * (x.ofLp 2 ^ s.2.2.2 * rexp (-(a * (x.ofLp 2 - m.ofLp 2) ^ 2)))) -/ ring
    have e3 : pp * rr a = √(π/a)^3 := by
      rw [pow_succ, sq_sqrt (by positivity), sqrt_div pi_pos.le, pp, rr]; /-> ⊢ π * √π * (1 / (a * √a)) = π / a * (√π / √a) -/ ring
    simp only [e, add_mul]; rw [integral_add (i _) (i _), ih, int_lp]; simp only [e2, integral_const_mul]
    --> ⊢ (s.1 * ∫ (a_1 : Fin 3 → ℝ), ∏ x, a_1 x ^ ![s.2.1, s.2.2.1, s.2.2.2] x * rexp (-a * (a_1 x - m.ofLp x) ^ 2)) + pp * rr a * pv p (mo (m.ofLp 0) (1 / (2 * a))) (mo (m.ofLp 1) (1 / (2 * a))) (mo (m.ofLp 2) (1 / (2 * a))) = …
    rw [integral_fintype_prod_volume_eq_prod (fun k (x : ℝ) => x^(![s.2.1,s.2.2.1,s.2.2.2] k) * exp (-a*(x-m k)^2))]
    --> ⊢ (s.1 * ∏ i, ∫ (x : ℝ), x ^ ![s.2.1, s.2.2.1, s.2.2.2] i * rexp (-a * (x - m.ofLp i) ^ 2)) + … = …
    simp only [mom h, e3]; simp [Fin.prod_univ_three, pv]; ring
lemma quart {a} (h : 0 < a) (m : E) (c u v w b c' u' v' w' b' : ℝ) :
    ∫ x : E, (c+u*x 0+v*x 1+w*x 2+b*‖x‖^2) * (c'+u'*x 0+v'*x 1+w'*x 2+b'*‖x‖^2) * ga a m x = pp * rr a *
    ((c+u*m 0+v*m 1+w*m 2+b*(‖m‖^2+3/(2*a))) * (c'+u'*m 0+v'*m 1+w'*m 2+b'*(‖m‖^2+3/(2*a))) +
      ((u+2*b*m 0)*(u'+2*b'*m 0)+(v+2*b*m 1)*(v'+2*b'*m 1)+(w+2*b*m 2)*(w'+2*b'*m 2))/(2*a) + 3*b*b'/(2*a^2)) := by
  have e (c u v w b : ℝ) (x : E) : c+u*x 0+v*x 1+w*x 2+b*‖x‖^2 = pe [(c,0,0,0),(u,1,0,0),(v,0,1,0),(w,0,0,1),(b,2,0,0),(b,0,2,0),(b,0,0,2)] x := by
    simp [pe, pv, nsq]; /-> ⊢ … + b * (x.ofLp 0 ^ 2 + x.ofLp 1 ^ 2 + x.ofLp 2 ^ 2) = c + (u * x.ofLp 0 + (v * x.ofLp 1 + (w * x.ofLp 2 + (b * x.ofLp 0 ^ 2 + (b * x.ofLp 1 ^ 2 + b * x.ofLp 2 ^ 2))))) -/ ring
  simp only [e, ← pe_pm]; rw [pe_int h]; congr 1; simp [pv, pm, mo, nsq]; ring
lemma ga_int {a} (h : 0 < a) (m) : ∫ x, ga a m x = pp * rr a := by simpa using quart h m 1 0 0 0 0 1 0 0 0 0
def mid (a : ℝ) (A : E) (b : ℝ) (B : E) : E := (a+b)⁻¹ • (a • A + b • B)
lemma ga_mul {a b} (h : 0 < a+b) (A B x) : ga a A x * ga b B x = ga (a*b/(a+b)) B A * ga (a+b) (mid a A b B) x := by
  simp only [ga, ← exp_add]; congr 1; simp [nsq, mid]; field_simp; ring
lemma ga_c (a A x) : ga a A x = ga a x A := by rw [ga, ga, norm_sub_rev]
lemma ga2 {a b} (h : 0 < a+b) (A B) : ∫ x, ga a A x * ga b B x = pp * rr (a+b) * ga (a*b/(a+b)) B A := by
  simp only [ga_mul h, integral_const_mul, ga_int h]; /-> ⊢ ga (a * b / (a + b)) B A * (pp * rr (a + b)) = pp * rr (a + b) * ga (a * b / (a + b)) B A -/ ring
lemma pw_Ga {a b} (h : 0 < a) (k : 0 < b) (A B) : pw (Ga a A) (Ga b B) = ga (a*b/(a+b)) B A • Ga (a+b) (mid a A b B) := by
  ext x; /-> x : E  ⊢ ((pw (Ga a A)) (Ga b B)) x = (ga (a * b / (a + b)) B A • Ga (a + b) (mid a A b B)) x -/ simp [Ga_ap, h, k, add_pos h k, ga_mul (add_pos h k)]
lemma ip_Ga {a b} (h : 0 < a) (k : 0 < b) (A B) : ⟪Ga a A, Ga b B⟫ = pp * rr (a+b) * ga (a*b/(a+b)) B A := by
  simp only [ip, Ga_ap h, Ga_ap k, ga2 (add_pos h k)]
lemma La_Ga' {a} (h : 0 < a) (A x) : La (Ga a A) x = ((4*a^2*‖A‖^2-6*a)+(-8*a^2*A 0)*x 0+(-8*a^2*A 1)*x 1+(-8*a^2*A 2)*x 2+(4*a^2)*‖x‖^2) * ga a A x := by
  rw [La_Ga h]; congr 1; simp [nsq]; /-> ⊢ 4 * a ^ 2 * ((x.ofLp 0 - A.ofLp 0) ^ 2 + (x.ofLp 1 - A.ofLp 1) ^ 2 + (x.ofLp 2 - A.ofLp 2) ^ 2) - 6 * a = 4 * a ^ 2 * (A.ofLp 0 ^ 2 + A.ofLp 1 ^ 2 + A.ofLp 2 ^ 2) - 6 * a + -(8 * a ^ 2 * A.ofLp 0 * x.ofLp 0) + -(8 * a ^ 2 * A.ofLp 1 * x.ofLp 1) + -(8 * a ^ 2 * A.ofLp 2 * x.ofLp 2) + 4 * a ^ 2 * (x.ofLp 0 ^ 2 + x.ofLp 1 ^ 2 + x.ofLp 2 ^ 2) -/ ring
lemma ip_LG {a b} (h : 0 < a) (k : 0 < b) (A B) : ⟪La (Ga a A), Ga b B⟫ = (4*(a*b/(a+b))^2*‖A-B‖^2-6*(a*b/(a+b))) * ⟪Ga a A, Ga b B⟫ := by
  have p := add_pos h k
  --> p : 0 < a + b
  rw [ip_Ga h k, ip]
  --> ⊢ ∫ (x : E), (La (Ga a A)) x * (Ga b B) x = … * (pp * rr (a + b) * ga (a * b / (a + b)) B A)
  have := congrArg (ga (a*b/(a+b)) B A * ·) (quart p (mid a A b B) (4*a^2*‖A‖^2-6*a) (-8*a^2*A 0) (-8*a^2*A 1) (-8*a^2*A 2) (4*a^2) 1 0 0 0 0)
  simp only [← integral_const_mul] at this
  refine Eq.trans ?_ (this.trans ?_)
  --> ⊢ … = ∫ (a_1 : E), ga (a * b / (a + b)) B A * ((4 * a ^ 2 * ‖A‖ ^ 2 - 6 * a + -8 * a ^ 2 * A.ofLp 0 * a_1.ofLp 0 + -8 * a ^ 2 * A.ofLp 1 * a_1.ofLp 1 + -8 * a ^ 2 * A.ofLp 2 * a_1.ofLp 2 + 4 * a ^ 2 * ‖a_1‖ ^ 2) * (1 + 0 * a_1.ofLp 0 + 0 * a_1.ofLp 1 + 0 * a_1.ofLp 2 + 0 * ‖a_1‖ ^ 2) * ga (a + b) (mid a A b B) a_1)
  · congr 1; ext x; rw [La_Ga' h, Ga_ap k, mul_assoc _ (ga ..), ga_mul p]; /-> x : E  ⊢ (long) -/ ring
  · simp [nsq, mid]; field_simp; ring
lemma ip_LL {a b} (h : 0 < a) (k : 0 < b) (A B) : ⟪La (Ga a A), La (Ga b B)⟫ = (a*b/(a+b))^2*(16*(a*b/(a+b)*‖A-B‖^2)^2-80*(a*b/(a+b)*‖A-B‖^2)+60) * ⟪Ga a A, Ga b B⟫ := by
  have p := add_pos h k
  --> p : 0 < a + b
  rw [ip_Ga h k, ip]
  --> ⊢ ∫ (x : E), (La (Ga a A)) x * (La (Ga b B)) x = … * (pp * rr (a + b) * ga (a * b / (a + b)) B A)
  simp only [La_Ga' h, La_Ga' k, mul_mul_mul_comm _ (ga a A _), ga_mul p, mul_left_comm _ (ga (a*b/(a+b)) B A), integral_const_mul]
  --> ⊢ ga (a * b / (a + b)) B A * ∫ (a_1 : E), (4 * a ^ 2 * ‖A‖ ^ 2 - 6 * a + -8 * a ^ 2 * A.ofLp 0 * a_1.ofLp 0 + -8 * a ^ 2 * A.ofLp 1 * a_1.ofLp 1 + -8 * a ^ 2 * A.ofLp 2 * a_1.ofLp 2 + 4 * a ^ 2 * ‖a_1‖ ^ 2) * (4 * b ^ 2 * ‖B‖ ^ 2 - 6 * b + -8 * b ^ 2 * B.ofLp 0 * a_1.ofLp 0 + -8 * b ^ 2 * B.ofLp 1 * a_1.ofLp 1 + -8 * b ^ 2 * B.ofLp 2 * a_1.ofLp 2 + 4 * b ^ 2 * ‖a_1‖ ^ 2) * ga (a + b) (mid a A b B) a_1 = …
  rw [quart p]; simp only [nsq, mid, PiLp.smul_apply, PiLp.add_apply, PiLp.sub_apply, smul_eq_mul]; field_simp; ring
end HF
namespace HF
section
variable {F : Type} [NormedAddCommGroup F] [NormedSpace ℝ F] [FiniteDimensional ℝ F] [MeasureSpace F] [BorelSpace F] [(volume : Measure F).IsAddHaarMeasure]
structure Fr (F : Type) [NormedAddCommGroup F] [NormedSpace ℝ F] [MeasureSpace F] where
  p : F → E
  v : Fin 3 → F
  d : Differentiable ℝ p
  l : ∀ x k (t : ℝ), p (x + t • v k) = p x + t • ee k
  ne : ∀ᵐ x, p x ≠ 0
def Fr.T (R : Fr F) (f : N F) : ℝ := ∑ k, ⟪D (R.v k) f, D (R.v k) f⟫
lemma Fr.T_nn (R : Fr F) (f) : 0 ≤ R.T f := sum_nonneg fun _ _ => real_inner_self_nonneg
lemma sos1 (f : N F) (v) {m m' : F → ℝ} (d : Differentiable ℝ m) (e : dd v m = m') (c : Continuous m') {A B} (a : ∀ x, |m x| ≤ A) (b : ∀ x, |m' x| ≤ B) (t : ℝ) :
    (Integrable fun x => (t*m' x - t^2*m x^2) * f x^2) ∧ ∫ x, (t*m' x - t^2*m x^2) * f x^2 ≤ ⟪D v f, D v f⟫ := by
  have i1 := (pw f f).intb c _ b
  --> i1 : Integrable (fun x => m' x * ((pw f) f) x) volume
  have i2 := (D v (pw f f)).intb d.continuous _ a
  --> i2 : Integrable (fun x => m x * ((D v) ((pw f) f)) x) volume
  have i3 := (pw f f).intb d.continuous _ a
  --> i3 : Integrable (fun x => m x * ((pw f) f) x) volume
  have i4 := i3.bdd_mul d.continuous.aestronglyMeasurable (.of_forall a)
  --> i4 : Integrable (fun x => m x * (m x * ((pw f) f) x)) volume
  have h : ∫ x, m x * D v (pw f f) x = -∫ x, m' x * pw f f x := by
    subst e; /-> c : Continuous[PseudoMetricSpace.toUniformSpace.toTopologicalSpace, _] (dd v m);  b : ∀ (x : F), |dd v m x| ≤ B;  i1 : Integrable (fun x => dd v m x * ((pw f) f) x) volume  ⊢ ∫ (x : F), m x * ((D v) ((pw f) f)) x = -∫ (x : F), dd v m x * ((pw f) f) x -/ exact integral_mul_fderiv_eq_neg_fderiv_mul_of_integrable i1 i2 i3 (fun x _ => d x) (fun x _ => N.diff _ x)
  have i : Integrable fun x => (t*m' x - t^2*m x^2) * f x^2 := ((i1.const_mul t).sub (i4.const_mul (t^2))).congr (.of_forall fun x => by simp; /-> x : F  ⊢ t * (m' x * (f x * f x)) - t ^ 2 * (m x * (m x * (f x * f x))) = (t * m' x - t ^ 2 * m x ^ 2) * f x ^ 2 -/ ring)
  refine ⟨i, (integral_mono i ((pw (D v f) (D v f)).int.add ((i1.add i2).const_mul t)) fun x => ?_).trans ?_⟩
  --> x : F
  --> ⊢ … ≤ (⇑((pw ((D v) f)) ((D v) f)) + fun x => t * ((fun x => m' x * ((pw f) f) x) + fun x => m x * ((D v) ((pw f) f)) x) x) x
  · simp [D_pw]; /-> ⊢ … ≤ ((D v) f) x * ((D v) f) x + t * (m' x * (f x * f x) + m x * (((D v) f) x * f x + f x * ((D v) f) x)) -/ nlinarith [sq_nonneg (D v f x + t*m x*f x)]
  --> ⊢ ∫ (x : F), (⇑((pw ((D v) f)) ((D v) f)) + fun x => t * ((fun x => m' x * ((pw f) f) x) + fun x => m x * ((D v) ((pw f) f)) x) x) x ≤ ⟪(D v) f, (D v) f⟫
  · rw [integral_add' (N.int _) ((i1.add i2).const_mul t), integral_const_mul, integral_add' i1 i2, h]; simp [ip]; /-> ⊢ ∫ (a : F), ((D v) f) a * ((D v) f) a ≤ ‖(D v) f‖ ^ 2 -/ exact (real_inner_self_eq_norm_sq (D v f)).le
lemma Fr.sos (R : Fr F) (f : N F) {η : ℝ} (h : 0 < η) (n : ℕ) (t : ℝ) (q : F → ℝ) (hq : q = fun x => (√(‖R.p x‖^2+η))⁻¹) :
    (Integrable fun x => (t*q x^(n+1)*(3-(n+1)*(‖R.p x‖*q x)^2) - t^2*q x^(2*n)*(‖R.p x‖*q x)^2) * f x^2) ∧
    ∫ x, (t*q x^(n+1)*(3-(n+1)*(‖R.p x‖*q x)^2) - t^2*q x^(2*n)*(‖R.p x‖*q x)^2) * f x^2 ≤ R.T f := by
  have dp := R.d
  --> dp : Differentiable ℝ R.p
  have cp := dp.continuous
  --> cp : Continuous[PseudoMetricSpace.toUniformSpace.toTopologicalSpace, _] R.p
  have dq : Differentiable ℝ q := hq ▸ (((dp.norm_sq ℝ).add_const η).sqrt fun x => by positivity).inv fun x => by positivity
  have cq := dq.continuous
  --> cq : Continuous[PseudoMetricSpace.toUniformSpace.toTopologicalSpace, _] q
  have b1 (x) : |q x| ≤ (√η)⁻¹ := by rw [hq, abs_of_nonneg (by positivity)]; beta_reduce; gcongr; /-> ⊢ η ≤ ‖R.p x‖ ^ 2 + η -/ simp
  have b2 (x k) : |R.p x k * q x| ≤ 1 := by
    rw [hq, ← div_eq_mul_inv, abs_div, abs_of_nonneg (sqrt_nonneg _), div_le_one (by positivity)]
    --> ⊢ |(R.p x).ofLp k| ≤ √(‖R.p x‖ ^ 2 + η)
    exact (PiLp.norm_apply_le (R.p x) k).trans (le_sqrt_of_sq_le (by linarith))
  have lq (x k) : HasDerivAt (fun t : ℝ => q (x + t • R.v k)) (-R.p x k * q x^3) 0 := by
    simp only [hq, R.l]
    --> ⊢ HasDerivAt (fun t => (√(‖R.p x + t • ee k‖ ^ 2 + η))⁻¹) (-(R.p x).ofLp k * (√(‖R.p x‖ ^ 2 + η))⁻¹ ^ 3) 0
    exact ((((nsq_l (R.p x) (ee k)).add_const η).sqrt (by positivity)).inv (by positivity)).congr_deriv (by simp [ipe]; /-> ⊢ -(2 * (R.p x).ofLp k / (2 * √(‖R.p x‖ ^ 2 + η))) / √(‖R.p x‖ ^ 2 + η) ^ 2 = -((R.p x).ofLp k * (√(‖R.p x‖ ^ 2 + η) ^ 3)⁻¹) -/ ring)
  have dm (k) : Differentiable ℝ fun x => R.p x k * q x^(n+1) := (differentiable_euclidean.1 dp k).mul (dq.pow _)
  have H (k) := sos1 f (R.v k) (m' := fun x => q x^(n+1)*(1-(n+1)*(R.p x k*q x)^2)) (dm k) (by
      --> k : Fin 3
      --> ⊢ (dd (R.v k) fun x => (R.p x).ofLp k * q x ^ (n + 1)) = fun x => q x ^ (n + 1) * (1 - (↑n + 1) * ((R.p x).ofLp k * q x) ^ 2)
      ext x; apply dd_eq (dm k); simp only [R.l]
      --> x : F
      --> ⊢ HasDerivAt (fun t => (R.p x + t • ee k).ofLp k * q (x + t • R.v k) ^ (n + 1)) (q x ^ (n + 1) * …) 0
      exact ((lin_l (R.p x k) (ee k k)).mul ((lq x k).fun_pow (n+1))).congr_deriv (by simp; ring)) (by fun_prop)
    (A := 1*(√η)⁻¹^n) (B := (√η)⁻¹^(n+1)*(|1|+|(n+1:ℝ)| *1^2))
    (fun x => by rw [pow_succ', ← mul_assoc, abs_mul, abs_pow]; gcongr; /-> k : Fin 3;  x : F  ⊢ |(R.p x).ofLp k * q x| ≤ 1 -/ exacts [b2 x k, b1 x])
    (fun x => by rw [abs_mul, abs_pow]; gcongr; exact b1 x; refine (abs_sub _ _).trans ?_; rw [abs_mul, abs_pow]; gcongr; exact b2 x k) t
  --> H : ∀ (k : Fin 3), Integrable (fun x => (t * (q x ^ (n + 1) * (1 - (↑n + 1) * ((R.p x).ofLp k * q x) ^ 2)) - t ^ 2 * ((R.p x).ofLp k * q x ^ (n + 1)) ^ 2) * f x ^ 2) volume ∧ ∫ (x : F), (t * (q x ^ (n + 1) * (1 - (↑n + 1) * ((R.p x).ofLp k * q x) ^ 2)) - t ^ 2 * ((R.p x).ofLp k * q x ^ (n + 1)) ^ 2) * f x ^ 2 ≤ ⟪(D (R.v k)) f, (D (R.v k)) f⟫
  have e (x) : (t*q x^(n+1)*(3-(n+1)*(‖R.p x‖*q x)^2) - t^2*q x^(2*n)*(‖R.p x‖*q x)^2) * f x^2 = ∑ k, (t*(q x^(n+1)*(1-(n+1)*(R.p x k*q x)^2)) - t^2*(R.p x k*q x^(n+1))^2)*f x^2 := by
    simp only [mul_pow, nsq, Fin.sum_univ_three]; ring
  simp only [e]
  --> ⊢ Integrable (fun x => ∑ x_1, (t * (q x ^ (n + 1) * (1 - (↑n + 1) * ((R.p x).ofLp x_1 * q x) ^ 2)) - t ^ 2 * ((R.p x).ofLp x_1 * q x ^ (n + 1)) ^ 2) * f x ^ 2) volume ∧ ∫ (x : F), ∑ x_1, (t * (q x ^ (n + 1) * (1 - (↑n + 1) * ((R.p x).ofLp x_1 * q x) ^ 2)) - t ^ 2 * ((R.p x).ofLp x_1 * q x ^ (n + 1)) ^ 2) * f x ^ 2 ≤ R.T f
  exact ⟨integrable_finset_sum _ fun k _ => (H k).1, by rw [integral_finset_sum _ fun k _ => (H k).1]; /-> ⊢ ∑ i, ∫ (a : F), (t * (q a ^ (n + 1) * (1 - (↑n + 1) * ((R.p a).ofLp i * q a) ^ 2)) - t ^ 2 * ((R.p a).ofLp i * q a ^ (n + 1)) ^ 2) * f a ^ 2 ≤ R.T f -/ exact sum_le_sum fun k _ => (H k).2⟩
lemma fatou {u : ℕ → F → ℝ} {f : F → ℝ} {C} (m : Measurable f) (i : ∀ n, Integrable (u n)) (p : ∀ n x, 0 ≤ u n x) (b : ∀ n, ∫ x, u n x ≤ C) (t : ∀ᵐ x, Tendsto (u · x) atTop (𝓝 (f x))) : Integrable f ∧ ∫ x, f x ≤ C := by
  have p' : 0 ≤ᵐ[volume] f := t.mono fun x h => ge_of_tendsto' h (p · x)
  have : ∫⁻ x, ENNReal.ofReal (f x) ≤ ENNReal.ofReal C := by
    rw [lintegral_congr_ae (t.mono fun x h => (ENNReal.tendsto_ofReal h).liminf_eq.symm)]
    --> ⊢ ∫⁻ (a : F), liminf (fun a_1 => ENNReal.ofReal (u a_1 a)) atTop ≤ ENNReal.ofReal C
    refine (lintegral_liminf_le' fun n => (i n).aemeasurable.ennreal_ofReal).trans (liminf_le_of_frequently_le' (.of_forall fun n => ?_))
    --> n : ℕ  ⊢ ∫⁻ (a : F), ENNReal.ofReal (u n a) ≤ ENNReal.ofReal C
    rw [← ofReal_integral_eq_lintegral_ofReal (i n) (.of_forall (p n))]; /-> ⊢ ENNReal.ofReal (∫ (x : F), u n x) ≤ ENNReal.ofReal C -/ exact ENNReal.ofReal_le_ofReal (b n)
  refine ⟨⟨m.aestronglyMeasurable, (hasFiniteIntegral_iff_ofReal p').2 (this.trans_lt (by simp))⟩, ?_⟩
  --> ⊢ ∫ (x : F), f x ≤ C
  rw [integral_eq_lintegral_of_nonneg_ae p' m.aestronglyMeasurable]
  --> ⊢ (∫⁻ (a : F), ENNReal.ofReal (f a)).toReal ≤ C
  exact ENNReal.toReal_le_of_le_ofReal ((integral_nonneg (p 0)).trans (b 0)) this
lemma Fr.lim (R : Fr F) (f : N F) (n : ℕ) (t c a : ℝ) (ha : 0 ≤ a)
    (H : ∀ q s : ℝ, 0 ≤ q → s ≤ 1 → a*q^(n+1) ≤ t*q^(n+1)*(3-(n+1)*s) - t^2*q^(2*n)*s + c) :
    (Integrable fun x => a*(‖R.p x‖⁻¹^(n+1) * f x^2)) ∧ ∫ x, a*(‖R.p x‖⁻¹^(n+1) * f x^2) ≤ R.T f + c*⟪f,f⟫ := by
  have cp := R.d.continuous
  --> cp : Continuous[PseudoMetricSpace.toUniformSpace.toTopologicalSpace, _] R.p
  have cf := f.cont
  --> cf : Continuous[PseudoMetricSpace.toUniformSpace.toTopologicalSpace, _] ⇑f
  have A (η : ℝ) (h : 0 < η) : (Integrable fun x => a*((√(‖R.p x‖^2+η))⁻¹^(n+1)*f x^2)) ∧ ∫ x, a*((√(‖R.p x‖^2+η))⁻¹^(n+1)*f x^2) ≤ R.T f + c*⟪f,f⟫ := by
    obtain ⟨i,b⟩ := R.sos f h n t _ rfl
    --> i : Integrable (fun x => (t * (√(‖R.p x‖ ^ 2 + η))⁻¹ ^ (n + 1) * (3 - (↑n + 1) * (‖R.p x‖ * (√(‖R.p x‖ ^ 2 + η))⁻¹) ^ 2) - t ^ 2 * (√(‖R.p x‖ ^ 2 + η))⁻¹ ^ (2 * n) * (‖R.p x‖ * (√(‖R.p x‖ ^ 2 + η))⁻¹) ^ 2) * f x ^ 2) volume
    --> b : ∫ (x : F), (t * (√(‖R.p x‖ ^ 2 + η))⁻¹ ^ (n + 1) * (3 - (↑n + 1) * (‖R.p x‖ * (√(‖R.p x‖ ^ 2 + η))⁻¹) ^ 2) - t ^ 2 * (√(‖R.p x‖ ^ 2 + η))⁻¹ ^ (2 * n) * (‖R.p x‖ * (√(‖R.p x‖ ^ 2 + η))⁻¹) ^ 2) * f x ^ 2 ≤ R.T f
    have j := (pw f f).int.const_mul c
    --> j : Integrable (fun x => c * ((pw f) f) x) volume
    have l (x) := mul_le_mul_of_nonneg_right (H (√(‖R.p x‖^2+η))⁻¹ ((‖R.p x‖*(√(‖R.p x‖^2+η))⁻¹)^2) (by positivity)
      (by rw [← div_eq_mul_inv, div_pow, sq_sqrt (by positivity), div_le_one (by positivity)]; linarith)) (sq_nonneg (f x))
    --> l : ∀ (x : F), a * (√(‖R.p x‖ ^ 2 + η))⁻¹ ^ (n + 1) * f x ^ 2 ≤ (t * (√(‖R.p x‖ ^ 2 + η))⁻¹ ^ (n + 1) * (3 - (↑n + 1) * (‖R.p x‖ * (√(‖R.p x‖ ^ 2 + η))⁻¹) ^ 2) - t ^ 2 * (√(‖R.p x‖ ^ 2 + η))⁻¹ ^ (2 * n) * (‖R.p x‖ * (√(‖R.p x‖ ^ 2 + η))⁻¹) ^ 2 + c) * f x ^ 2
    have k : Integrable fun x => a*((√(‖R.p x‖^2+η))⁻¹^(n+1)*f x^2) := (i.add j).mono' (by fun_prop) (.of_forall fun x => by
      --> x : F
      --> ⊢ ‖…‖ ≤ ((fun x => (t * (√(‖R.p x‖ ^ 2 + η))⁻¹ ^ (n + 1) * (3 - (↑n + 1) * (‖R.p x‖ * (√(‖R.p x‖ ^ 2 + η))⁻¹) ^ 2) - t ^ 2 * (√(‖R.p x‖ ^ 2 + η))⁻¹ ^ (2 * n) * (‖R.p x‖ * (√(‖R.p x‖ ^ 2 + η))⁻¹) ^ 2) * f x ^ 2) + fun x => c * ((pw f) f) x) x
      rw [norm_of_nonneg (by positivity)]; simp only [Pi.add_apply, pw_ap]; /-> ⊢ … ≤ … + c * (f x * f x) -/ linarith [l x])
    refine ⟨k, (integral_mono k (i.add j) fun x => by simp only [Pi.add_apply, pw_ap]; linarith [l x]).trans ?_⟩
    --> ⊢ ∫ (x : F), ((fun x => (t * (√(‖R.p x‖ ^ 2 + η))⁻¹ ^ (n + 1) * (3 - (↑n + 1) * (‖R.p x‖ * (√(‖R.p x‖ ^ 2 + η))⁻¹) ^ 2) - t ^ 2 * (√(‖R.p x‖ ^ 2 + η))⁻¹ ^ (2 * n) * (‖R.p x‖ * (√(‖R.p x‖ ^ 2 + η))⁻¹) ^ 2) * f x ^ 2) + fun x => c * ((pw f) f) x) x ≤ R.T f + c * ⟪f, f⟫
    rw [integral_add' i j, integral_const_mul]; /-> ⊢ (∫ (a : F), (t * (√(‖R.p a‖ ^ 2 + η))⁻¹ ^ (n + 1) * (3 - (↑n + 1) * (‖R.p a‖ * (√(‖R.p a‖ ^ 2 + η))⁻¹) ^ 2) - t ^ 2 * (√(‖R.p a‖ ^ 2 + η))⁻¹ ^ (2 * n) * (‖R.p a‖ * (√(‖R.p a‖ ^ 2 + η))⁻¹) ^ 2) * f a ^ 2) + c * ∫ (a : F), ((pw f) f) a ≤ R.T f + c * ⟪f, f⟫ -/ exact add_le_add b le_rfl
  refine fatou (by fun_prop) (fun k => (A (1/(k+1)) (by positivity)).1) (fun _ _ => by positivity) (fun k => (A _ (by positivity)).2) (R.ne.mono fun x h => ?_)
  --> x : F;  h : R.p x ≠ 0
  --> ⊢ Tendsto (fun x_1 => a * ((√(‖R.p x‖ ^ 2 + 1 / (↑x_1 + 1)))⁻¹ ^ (n + 1) * f x ^ 2)) atTop (𝓝 (a * (‖R.p x‖⁻¹ ^ (n + 1) * f x ^ 2)))
  have := ((tendsto_one_div_add_atTop_nhds_zero_nat (𝕜 := ℝ)).const_add (‖R.p x‖^2)).sqrt
  --> this : Tendsto (fun x_1 => √(‖R.p x‖ ^ 2 + 1 / (↑x_1 + 1))) atTop (𝓝 √(‖R.p x‖ ^ 2 + 0))
  rw [add_zero, sqrt_sq (norm_nonneg _)] at this
  --> this : Tendsto (fun x_1 => √(‖R.p x‖ ^ 2 + 1 / (↑x_1 + 1))) atTop (𝓝 ‖R.p x‖)
  exact (((this.inv₀ (by simpa)).pow _).mul_const _).const_mul _
lemma Fr.hardy (R : Fr F) (f : N F) : (Integrable fun x => ‖R.p x‖⁻¹^2 * f x^2) ∧ ∫ x, ‖R.p x‖⁻¹^2 * f x^2 ≤ 4*R.T f := by
  obtain ⟨i,b⟩ := R.lim f 1 (1/2) 0 (1/4) (by norm_num) fun q s _ h => by norm_num; /-> q s : ℝ;  x✝ : 0 ≤ q;  h : s ≤ 1  ⊢ 1 / 4 * q ^ 2 ≤ 1 / 2 * q ^ 2 * (3 - 2 * s) - 1 / 4 * q ^ 2 * s -/ nlinarith [sq_nonneg q]
  --> i : Integrable (fun x => 1 / 4 * (‖R.p x‖⁻¹ ^ (1 + 1) * f x ^ 2)) volume
  --> b : ∫ (x : F), 1 / 4 * (‖R.p x‖⁻¹ ^ (1 + 1) * f x ^ 2) ≤ R.T f + 0 * ⟪f, f⟫
  rw [integral_const_mul] at b
  --> b : 1 / 4 * ∫ (a : F), ‖R.p a‖⁻¹ ^ (1 + 1) * f a ^ 2 ≤ R.T f + 0 * ⟪f, f⟫
  exact ⟨(integrable_const_mul_iff (by simp) _).1 i, by linarith⟩
def Fr.V (R : Fr F) (f : N F) : ℝ := ∫ x, ‖R.p x‖⁻¹ * f x^2
lemma Fr.hyd (R : Fr F) (f : N F) {t : ℝ} (h : 0 < t) : (Integrable fun x => ‖R.p x‖⁻¹ * f x^2) ∧ 2*t*R.V f ≤ R.T f + t^2*⟪f,f⟫ := by
  obtain ⟨i,b⟩ := R.lim f 0 t (t^2) (2*t) (by positivity) fun q s k l => by norm_num; /-> q s : ℝ;  k : 0 ≤ q;  l : s ≤ 1  ⊢ 2 * t * q ≤ t * q * (3 - s) - t ^ 2 * s + t ^ 2 -/ nlinarith [sq_nonneg t, mul_nonneg h.le k]
  --> i : Integrable (fun x => 2 * t * (‖R.p x‖⁻¹ ^ (0 + 1) * f x ^ 2)) volume
  --> b : ∫ (x : F), 2 * t * (‖R.p x‖⁻¹ ^ (0 + 1) * f x ^ 2) ≤ R.T f + t ^ 2 * ⟪f, f⟫
  simp only [integral_const_mul, zero_add, pow_one] at b i
  --> b : 2 * t * ∫ (a : F), ‖R.p a‖⁻¹ * f a ^ 2 ≤ R.T f + t ^ 2 * ⟪f, f⟫
  --> i : Integrable (fun x => 2 * t * (‖R.p x‖⁻¹ * f x ^ 2)) volume
  exact ⟨(integrable_const_mul_iff (by simp [h.ne']) _).1 i, b⟩
lemma Fr.gen (R : Fr F) (f g : N F) (a b c : ℝ) (hb : 0 ≤ b) (H : ∀ x, 0 < ‖R.p x‖ → g x ≤ (a/‖R.p x‖+b/‖R.p x‖^2+c) * f x^2) :
    II g ≤ a*R.V f + 4*b*R.T f + c*⟪f,f⟫ := by
  have i := (R.hyd f one_pos).1.const_mul a
  --> i : Integrable (fun x => a * (‖R.p x‖⁻¹ * f x ^ 2)) volume
  have j := (R.hardy f).1.const_mul b
  --> j : Integrable (fun x => b * (‖R.p x‖⁻¹ ^ 2 * f x ^ 2)) volume
  have k := (pw f f).int.const_mul c
  --> k : Integrable (fun x => c * ((pw f) f) x) volume
  refine (integral_mono_ae g.int ((i.add j).add k) (R.ne.mono fun x h => (H x (by simpa)).trans (le_of_eq (by simp; ring)))).trans ?_
  --> ⊢ ∫ (x : F), (((fun x => a * (‖R.p x‖⁻¹ * f x ^ 2)) + fun x => b * (‖R.p x‖⁻¹ ^ 2 * f x ^ 2)) + fun x => c * ((pw f) f) x) x ≤ …
  rw [integral_add' (i.add j) k, integral_add' i j]; simp only [integral_const_mul]
  --> ⊢ ((a * ∫ (a : F), ‖R.p a‖⁻¹ * f a ^ 2) + b * ∫ (a : F), ‖R.p a‖⁻¹ ^ 2 * f a ^ 2) + c * ∫ (a : F), ((pw f) f) a ≤ …
  exact add_le_add (add_le_add le_rfl (by nlinarith [(R.hardy f).2])) le_rfl
lemma grep_ (r : ℝ) (h : 0 ≤ r) : ∫ t in Set.Ioi (0:ℝ), exp (-t^2*r^2) = √π/2 * r⁻¹ := by
  simp only [show ∀ t : ℝ, -t^2*r^2 = -r^2*t^2 from fun t => by ring]
  rw [integral_gaussian_Ioi, sqrt_div pi_pos.le, sqrt_sq h]; ring
lemma Fr.rep (R : Fr F) (f : N F) (i : Integrable fun x => ‖R.p x‖⁻¹ * f x) :
    IntegrableOn (fun t : ℝ => ∫ x, ga (t^2) 0 (R.p x) * f x) (Set.Ioi 0) ∧ ∫ x, ‖R.p x‖⁻¹ * f x = 2/√π * ∫ t in Set.Ioi (0:ℝ), ∫ x, ga (t^2) 0 (R.p x) * f x := by
  have cp := R.d.continuous
  --> cp : Continuous[PseudoMetricSpace.toUniformSpace.toTopologicalSpace, _] R.p
  simp only [ga, sub_zero]
  --> ⊢ IntegrableOn (fun t => ∫ (x : F), rexp (-t ^ 2 * ‖R.p x‖ ^ 2) * f x) (Set.Ioi 0) volume ∧ ∫ (x : F), ‖R.p x‖⁻¹ * f x = 2 / √π * ∫ (t : ℝ) in Set.Ioi 0, ∫ (x : F), rexp (-t ^ 2 * ‖R.p x‖ ^ 2) * f x
  have j : Integrable (Function.uncurry fun x (t : ℝ) => exp (-t^2*‖R.p x‖^2) * f x) (volume.prod (volume.restrict (Set.Ioi 0))) := by
    refine (integrable_prod_iff (Continuous.aestronglyMeasurable (by unfold Function.uncurry; fun_prop))).2 ⟨R.ne.mono fun x h => ?_, ?_⟩
    --> x : F;  h : R.p x ≠ 0
    --> ⊢ Integrable (fun y => Function.uncurry (fun x t => rexp (-t ^ 2 * ‖R.p x‖ ^ 2) * f x) (x, y)) (volume.restrict (Set.Ioi 0))
    · exact ((integrable_exp_neg_mul_sq (b := ‖R.p x‖^2) (by positivity)).mul_const (f x)).restrict.congr (.of_forall fun t => by simp [mul_comm])
    --> ⊢ Integrable (fun x => ∫ (y : ℝ) in Set.Ioi 0, ‖Function.uncurry (fun x t => rexp (-t ^ 2 * ‖R.p x‖ ^ 2) * f x) (x, y)‖) volume
    · simp only [Function.uncurry, norm_mul, norm_eq_abs, abs_exp, integral_mul_const, grep_ _ (norm_nonneg _)]
      --> ⊢ Integrable (fun x => √π / 2 * ‖R.p x‖⁻¹ * |f x|) volume
      exact (i.abs.const_mul (√π/2)).congr (.of_forall fun x => by simp [mul_assoc])
  refine ⟨j.integral_prod_right, ?_⟩
  --> ⊢ ∫ (x : F), ‖R.p x‖⁻¹ * f x = 2 / √π * ∫ (t : ℝ) in Set.Ioi 0, ∫ (x : F), rexp (-t ^ 2 * ‖R.p x‖ ^ 2) * f x
  rw [← integral_integral_swap j]; simp only [integral_mul_const, grep_ _ (norm_nonneg _), mul_assoc, integral_const_mul]; /-> ⊢ ∫ (x : F), ‖R.p x‖⁻¹ * f x = 2 / √π * (√π / 2 * ∫ (a : F), ‖R.p a‖⁻¹ * f a) -/ field_simp
end
def R1 (c : E) : Fr E := ⟨(· - c), ee, by fun_prop, by intros; abel, by simpa [sub_eq_zero] using Measure.ae_ne volume c⟩
def R2 : Fr (E × E) := ⟨fun x => x.1 - x.2, fun k => (ee k, 0), by fun_prop, by intros; simp; abel, by
  --> ⊢ ∀ᵐ (x : E × E), x.1 - x.2 ≠ 0
  refine (Measure.ae_prod_iff_ae_ae (isOpen_ne_fun (by fun_prop) (by fun_prop)).measurableSet).2 (.of_forall fun x => (Measure.ae_ne volume x).mono fun y h => sub_ne_zero.2 h.symm)⟩
lemma R1T (c f) : (R1 c).T f = TT f f := rfl
lemma int_r (f : O) : ∃ C, ∀ c, (Integrable fun x => ‖x-c‖⁻¹ * f x) ∧ ∫ x, ‖‖x-c‖⁻¹ * f x‖ ≤ C := by
  have i : Integrable fun x : E => ‖x‖⁻¹ * ga 1 0 x^2 := by simpa [R1, Ga_ap] using ((R1 0).hyd (Ga 1 0) one_pos).1
  obtain ⟨C,c,b⟩ := f.bdd
  --> C : ℝ;  c : 0 ≤ C;  b : ∀ (x : E), |f x| ≤ C
  refine ⟨(∫ x, |f x|) + C*exp 2 * ∫ x : E, ‖x‖⁻¹ * ga 1 0 x^2, fun y => ?_⟩
  --> y : E
  --> ⊢ Integrable (fun x => ‖x - y‖⁻¹ * f x) volume ∧ ∫ (x : E), ‖‖x - y‖⁻¹ * f x‖ ≤ (∫ (x : E), |f x|) + C * rexp 2 * ∫ (x : E), ‖x‖⁻¹ * ga 1 0 x ^ 2
  have j := (i.comp_sub_right y).const_mul (C*exp 2)
  --> j : Integrable (fun x => C * rexp 2 * (‖x - y‖⁻¹ * ga 1 0 (x - y) ^ 2)) volume
  have l (x) : ‖‖x-y‖⁻¹ * f x‖ ≤ |f x| + C*exp 2*(‖x-y‖⁻¹ * ga 1 0 (x-y)^2) := by
    rw [norm_mul, norm_inv, norm_norm, norm_eq_abs]
    --> ⊢ ‖x - y‖⁻¹ * |f x| ≤ |f x| + C * rexp 2 * (‖x - y‖⁻¹ * ga 1 0 (x - y) ^ 2)
    rcases le_total 1 ‖x-y‖ with h | h
    --> h : 1 ≤ ‖x - y‖
    · exact le_add_of_le_of_nonneg (mul_le_of_le_one_left (abs_nonneg _) (inv_le_one_of_one_le₀ h)) (by positivity)
    --> h : ‖x - y‖ ≤ 1
    · have : 1 ≤ exp 2 * ga 1 0 (x-y)^2 := by rw [sq, ga, ← exp_add, ← exp_add, one_le_exp_iff, sub_zero]; /-> ⊢ 0 ≤ 2 + (-1 * ‖x - y‖ ^ 2 + -1 * ‖x - y‖ ^ 2) -/ nlinarith [norm_nonneg (x-y)]
      have : ‖x-y‖⁻¹ * |f x| * 1 ≤ ‖x-y‖⁻¹ * C * (exp 2 * ga 1 0 (x-y)^2) := by gcongr; /-> ⊢ |f x| ≤ C -/ exact b x
      linarith [abs_nonneg (f x)]
  have cf := f.cont
  --> cf : Continuous ⇑f
  have k := (f.int.abs.add j).mono' (Measurable.aestronglyMeasurable (by fun_prop)) (.of_forall l)
  --> k : Integrable (fun x => ‖x - y‖⁻¹ * f x) volume
  refine ⟨k, (integral_mono k.norm (f.int.abs.add j) l).trans ?_⟩
  --> ⊢ ∫ (x : E), ((fun a => |f a|) + fun x => C * rexp 2 * (‖x - y‖⁻¹ * ga 1 0 (x - y) ^ 2)) x ≤ …
  rw [integral_add' f.int.abs j, integral_const_mul, integral_sub_right_eq_self (fun x : E => ‖x‖⁻¹ * ga 1 0 x^2)]
lemma int1 (c) (f : O) : Integrable fun x => ‖x-c‖⁻¹ * f x := ((int_r f).choose_spec c).1
lemma int2 (f g : O) : Integrable fun x : E × E => ‖x.1-x.2‖⁻¹ * tn f g x := by
  obtain ⟨C,h⟩ := int_r f
  --> C : ℝ;  h : ∀ (c : E), Integrable (fun x => ‖x - c‖⁻¹ * f x) volume ∧ ∫ (x : E), ‖‖x - c‖⁻¹ * f x‖ ≤ C
  have c := (tn f g).cont
  --> c : Continuous ⇑((tn f) g)
  have m : AEStronglyMeasurable (fun x : E × E => ‖x.1-x.2‖⁻¹ * tn f g x) (volume.prod volume) := Measurable.aestronglyMeasurable (by fun_prop)
  refine (integrable_prod_iff' m).2 ⟨.of_forall fun y => by simpa [mul_assoc] using (int1 y f).mul_const (g y), (g.int.norm.const_mul C).mono' m.prod_swap.norm.integral_prod_right' (.of_forall fun y => ?_)⟩
  --> y : E  ⊢ ‖∫ (x : E), ‖‖(x, y).1 - (x, y).2‖⁻¹ * ((tn f) g) (x, y)‖‖ ≤ C * ‖g y‖
  rw [norm_of_nonneg (by positivity)]; simp only [tn_ap, ← mul_assoc, norm_mul _ (g y), integral_mul_const]; gcongr; /-> ⊢ ∫ (a : E), ‖‖a - y‖⁻¹ * f a‖ ≤ C -/ exact (h y).2
def VV (c : E) : O →ₗ[ℝ] ℝ := IW _ (int1 c)
lemma VV_eq (c f) : VV c f = ∫ x, ‖x-c‖⁻¹ * f x := rfl
lemma R1V (c f) : (R1 c).V f = VV c (pw f f) := by simp [Fr.V, VV_eq, R1, sq]
def CC : O →ₗ[ℝ] O →ₗ[ℝ] ℝ := LinearMap.mk₂ ℝ (fun f g => ∫ x : E × E, ‖x.1-x.2‖⁻¹ * tn f g x)
  (by intros; rw [← integral_add (int2 ..) (int2 ..)]; congr 1; ext; simp; ring) (by intros; rw [← integral_smul]; congr 1; ext; simp; /-> c✝ : ℝ;  m✝ n✝ : O;  x✝ : E × E  ⊢ ‖x✝.1 - x✝.2‖⁻¹ * (c✝ * (m✝ x✝.1 * n✝ x✝.2)) = c✝ * (‖x✝.1 - x✝.2‖⁻¹ * (m✝ x✝.1 * n✝ x✝.2)) -/ ring)
  (by intros; rw [← integral_add (int2 ..) (int2 ..)]; congr 1; ext; simp; ring) (by intros; rw [← integral_smul]; congr 1; ext; simp; ring)
lemma CC_eq (f g) : CC f g = ∫ x : E × E, ‖x.1-x.2‖⁻¹ * tn f g x := rfl
lemma CC_c (f g) : CC f g = CC g f := by
  refine (integral_prod_swap _).symm.trans ?_; rw [CC_eq]; congr 1; ext x; /-> x : E × E  ⊢ ‖x.swap.1 - x.swap.2‖⁻¹ * ((tn f) g) x.swap = ‖x.1 - x.2‖⁻¹ * ((tn g) f) x -/ simp [norm_sub_rev x.1, mul_comm]
lemma CC_it (f g) : CC f g = ∫ x, f x * VV x g := by
  refine (integral_prod _ (int2 f g)).trans ?_
  --> ⊢ ∫ (x : E) (y : E), ‖(x, y).1 - (x, y).2‖⁻¹ * ((tn f) g) (x, y) = ∫ (x : E), f x * (VV x) g
  congr 1; ext x; rw [VV_eq, ← integral_const_mul]; congr 1; ext y; simp [norm_sub_rev x]; /-> x y : E  ⊢ ‖y - x‖⁻¹ * (f x * g y) = f x * (‖y - x‖⁻¹ * g y) -/ ring
lemma selfRep (f : O) : selfRepulsion f = CC f f / 2 := by
  rw [selfRepulsion, CC_it]; congr 2; ext x; rw [VV_eq, ← integral_const_mul]; congr 1; ext y; rw [norm_sub_rev]; /-> x y : Space  ⊢ f x * f y / ‖y - x‖ = f x * (‖y - x‖⁻¹ * f y) -/ ring
lemma gw_m (s : ℝ) : Mult fun x : E × E => ga |s| 0 (x.1-x.2) := by
  rcases (abs_nonneg s).eq_or_lt with h | h
  --> h : 0 = |s|
  · simpa [← h, ga] using Mult.const 1
  --> h : 0 < |s|
  · simpa using (ga_nice h 0).multc (ContinuousLinearMap.fst ℝ E E - ContinuousLinearMap.snd ℝ E E)
def Gw (s : ℝ) : K →ₗ[ℝ] K := Mu _ (gw_m s)
lemma Gw_ap {s} (h : 0 ≤ s) (f x) : Gw s f x = ga s 0 (x.1-x.2) * f x := by simp [Gw, abs_of_nonneg h]
lemma ga_s (a x y) : ga a 0 (x-y) = ga a y x := by simp [ga]
lemma Gw_pd {s} (h : 0 < s) (f : O) : 0 ≤ II (Gw s (tn f f)) := by
  have h2 : 0 < 2*s := by positivity
  have e (x y) : ∫ z, ga (2*s) x z * ga (2*s) y z = pp * rr (2*s+2*s) * ga s 0 (x-y) := by
    rw [ga2 (by positivity), ga_s]; congr 2; field_simp; /-> ⊢ 2 = 1 + 1 -/ ring
  have j : Integrable (Function.uncurry fun (x : E × E) z => ga (2*s) x.1 z * ga (2*s) x.2 z * tn f f x) (volume.prod volume) := by
    refine (integrable_prod_iff (Continuous.aestronglyMeasurable (by simp only [ga, tn_ap]; unfold Function.uncurry; fun_prop))).2 ⟨.of_forall fun x => ?_, ?_⟩
    --> x : E × E  ⊢ Integrable (fun y => Function.uncurry (fun x z => …) (x, y)) volume
    · simpa [Ga_ap h2] using (pw (Ga (2*s) x.1) (Ga (2*s) x.2)).int.mul_const (tn f f x)
    --> ⊢ Integrable (fun x => ∫ (y : E), ‖Function.uncurry (fun x z => …) (x, y)‖) volume
    · simp only [Function.uncurry, norm_mul, norm_of_nonneg (ga_pos ..).le, integral_mul_const, e]
      --> ⊢ Integrable (fun x => pp * rr (2 * s + 2 * s) * ga s 0 (x.1 - x.2) * ‖((tn f) f) x‖) volume
      exact ((Gw s (tn f f)).int.norm.const_mul (pp*rr (2*s+2*s))).congr (.of_forall fun x => by simp [Gw_ap h.le, abs_of_pos (ga_pos ..), mul_assoc])
  have := integral_integral_swap j
  --> this : ∫ (x : E × E) (y : E), ga (2 * s) x.1 y * ga (2 * s) x.2 y * ((tn f) f) x = ∫ (y : E) (x : E × E), ga (2 * s) x.1 y * ga (2 * s) x.2 y * ((tn f) f) x
  simp only [integral_mul_const, e] at this
  --> this : ∫ (x : E × E), pp * rr (2 * s + 2 * s) * ga s 0 (x.1 - x.2) * ((tn f) f) x = …
  simp only [mul_assoc (pp*_), integral_const_mul, ← Gw_ap h.le] at this
  --> this : pp * rr (2 * s + 2 * s) * ∫ (a : E × E), ((Gw s) ((tn f) f)) a = …
  refine nonneg_of_mul_nonneg_right (this ▸ integral_nonneg fun z => ?_) (mul_pos pp_pos (rr_pos (add_pos h2 h2)))
  --> z : E  ⊢ 0 z ≤ ∫ (x : E × E), ga (2 * s) x.1 z * ga (2 * s) x.2 z * ((tn f) f) x
  refine (mul_self_nonneg (∫ x, ga (2*s) x z * f x)).trans (le_of_eq ?_)
  --> ⊢ (∫ (x : E), ga (2 * s) x z * f x) * ∫ (x : E), ga (2 * s) x z * f x = …
  rw [← integral_prod_mul]; congr 1; ext; simp; /-> x✝ : E × E  ⊢ ga (2 * s) x✝.1 z * f x✝.1 * (ga (2 * s) x✝.2 z * f x✝.2) = ga (2 * s) x✝.1 z * ga (2 * s) x✝.2 z * (f x✝.1 * f x✝.2) -/ ring
lemma Gw_pos {s} (h : 0 < s) (f g : O) : 0 ≤ ⟪Gw s (tn f f), tn g g⟫ := by
  rw [ipI, show pw (Gw s (tn f f)) (tn g g) = Gw s (tn (pw f g) (pw f g)) by ext; simp [Gw]; ring]; /-> ⊢ 0 ≤ II ((Gw s) ((tn ((pw f) g)) ((pw f) g))) -/ exact Gw_pd h _
lemma CC_rep (f g) : CC f g = 2/√π * ∫ t in Set.Ioi (0:ℝ), II (Gw (t^2) (tn f g)) := by
  simp only [II_eq, Gw_ap (sq_nonneg _)]; /-> ⊢ (CC f) g = 2 / √π * ∫ (t : ℝ) in Set.Ioi 0, ∫ (x : E × E), ga (t ^ 2) 0 (x.1 - x.2) * ((tn f) g) x -/ exact (R2.rep _ (int2 f g)).2
lemma CC_nn (f) : 0 ≤ CC f f := by
  rw [CC_rep]; /-> ⊢ 0 ≤ 2 / √π * ∫ (t : ℝ) in Set.Ioi 0, II ((Gw (t ^ 2)) ((tn f) f)) -/ exact mul_nonneg (by positivity) (setIntegral_nonneg measurableSet_Ioi fun t h => Gw_pd (pow_pos h 2) f)
lemma VV_rep (c) (f : O) : IntegrableOn (fun t : ℝ => ∫ x, ga (t^2) c x * f x) (Set.Ioi 0) ∧ VV c f = 2/√π * ∫ t in Set.Ioi (0:ℝ), ∫ x, ga (t^2) c x * f x := by
  simpa only [R1, ga_s, VV_eq] using (R1 c).rep f (int1 c f)
lemma green (c) (f : O) : VV c (La f) = -4*π*f c := by
  obtain ⟨i,e⟩ := VV_rep c (La f)
  --> i : IntegrableOn (fun t => ∫ (x : E), ga (t ^ 2) c x * (La f) x) (Set.Ioi 0) volume
  --> e : (VV c) (La f) = 2 / √π * ∫ (t : ℝ) in Set.Ioi 0, ∫ (x : E), ga (t ^ 2) c x * (La f) x
  have A (T : ℝ) (h : 0 < T) : ∫ t in (0:ℝ)..T, ∫ x, ga (t^2) c x * La f x = -2 * ∫ x, ga 1 0 x * f (c + T⁻¹ • x) := by
    rw [intervalIntegral.integral_of_le h.le, setIntegral_congr_fun measurableSet_Ioc (g := fun t => ∫ x, (4*(t^2)^2*‖x-c‖^2-6*t^2) * ga (t^2) c x * f x), integral_integral_swap]
    --> ⊢ ∫ (y : E), ∫ (x : ℝ) in Set.Ioc 0 T, (4 * (x ^ 2) ^ 2 * ‖y - c‖ ^ 2 - 6 * x ^ 2) * ga (x ^ 2) c y * f y ∂volume = …
    · have this (x) : ∫ t in Set.Ioc 0 T, (4*(t^2)^2*‖x-c‖^2-6*t^2) * ga (t^2) c x = -2*T^3 * ga (T^2) c x := by
        rw [← intervalIntegral.integral_of_le h.le, intervalIntegral.integral_eq_sub_of_hasDerivAt (f := fun t => -2*t^3*ga (t^2) c x)]
        --> ⊢ -2 * T ^ 3 * ga (T ^ 2) c x - -2 * 0 ^ 3 * ga (0 ^ 2) c x = -2 * T ^ 3 * ga (T ^ 2) c x
        · simp
        --> ⊢ ∀ x_1 ∈ Set.uIcc 0 T, HasDerivAt (fun t => -2 * t ^ 3 * ga (t ^ 2) c x) ((4 * (x_1 ^ 2) ^ 2 * ‖x - c‖ ^ 2 - 6 * x_1 ^ 2) * ga (x_1 ^ 2) c x) x_1
        · exact fun t _ => (((hasDerivAt_pow 3 t).const_mul (-2)).mul ((hasDerivAt_pow 2 t).fun_neg.mul_const (‖x-c‖^2)).exp).congr_deriv (by simp [ga]; /-> t : ℝ;  x✝ : t ∈ Set.uIcc 0 T  ⊢ -(2 * (3 * t ^ 2) * rexp (-(t ^ 2 * ‖x - c‖ ^ 2))) + 2 * t ^ 3 * (rexp (-(t ^ 2 * ‖x - c‖ ^ 2)) * (2 * t * ‖x - c‖ ^ 2)) = (4 * (t ^ 2) ^ 2 * ‖x - c‖ ^ 2 - 6 * t ^ 2) * rexp (-(t ^ 2 * ‖x - c‖ ^ 2)) -/ ring)
        --> ⊢ IntervalIntegrable (fun x_1 => (4 * (x_1 ^ 2) ^ 2 * ‖x - c‖ ^ 2 - 6 * x_1 ^ 2) * ga (x_1 ^ 2) c x) volume 0 T
        · exact Continuous.intervalIntegrable (by unfold ga; fun_prop) _ _
      simp only [integral_mul_const, this]; simp only [mul_assoc, integral_const_mul]; congr 1
      --> ⊢ T ^ 3 * ∫ (a : E), ga (T ^ 2) c a * f a = ∫ (x : E), ga 1 0 x * f (c + T⁻¹ • x)
      have := Measure.integral_comp_inv_smul_of_nonneg volume (fun x : E => ga (T^2) c (c+x) * f (c+x)) h.le
      --> this : ∫ (x : E), ga (T ^ 2) c (c + T⁻¹ • x) * f (c + T⁻¹ • x) = T ^ Module.finrank ℝ E • ∫ (x : E), ga (T ^ 2) c (c + x) * f (c + x)
      rw [integral_add_left_eq_self (fun x => ga (T^2) c x * f x), finrank_euclideanSpace_fin] at this
      --> this : ∫ (x : E), ga (T ^ 2) c (c + T⁻¹ • x) * f (c + T⁻¹ • x) = T ^ 3 • ∫ (x : E), ga (T ^ 2) c x * f x ∂volume
      refine this.symm.trans ?_; congr 1; ext x; /-> x : E  ⊢ ga (T ^ 2) c (c + T⁻¹ • x) * f (c + T⁻¹ • x) = ga 1 0 x * f (c + T⁻¹ • x) -/ simp [ga, norm_smul, mul_pow, h.ne']
    --> ⊢ Integrable (Function.uncurry fun x x_1 => (4 * (x ^ 2) ^ 2 * ‖x_1 - c‖ ^ 2 - 6 * x ^ 2) * ga (x ^ 2) c x_1 * f x_1) ((volume.restrict (Set.Ioc 0 T)).prod volume)
    · refine ((show Integrable (fun t : ℝ => 10*t^2) (volume.restrict (Set.Ioc 0 T)) from Continuous.integrableOn_Ioc (by fun_prop)).mul_prod f.int.norm).mono' (Continuous.aestronglyMeasurable (by unfold Function.uncurry ga; fun_prop)) (.of_forall fun ⟨t,x⟩ => ?_)
      --> x✝ : ℝ × E;  t : ℝ;  x : E
      --> ⊢ ‖Function.uncurry (fun x x_1 => …) (t, x)‖ ≤ 10 * (t, x).1 ^ 2 * ‖f (t, x).2‖
      simp only [Function.uncurry]; rw [norm_mul]; gcongr
      --> ⊢ ‖(4 * (t ^ 2) ^ 2 * ‖x - c‖ ^ 2 - 6 * t ^ 2) * ga (t ^ 2) c x‖ ≤ 10 * t ^ 2
      have p : 0 ≤ t^2*‖x-c‖^2 := by positivity
      have := add_one_le_exp (t^2*‖x-c‖^2)
      --> this : t ^ 2 * ‖x - c‖ ^ 2 + 1 ≤ rexp (t ^ 2 * ‖x - c‖ ^ 2)
      rw [ga, neg_mul, exp_neg, ← div_eq_mul_inv, norm_div, norm_of_nonneg (exp_pos _).le, div_le_iff₀ (exp_pos _), norm_eq_abs, abs_le]
      --> ⊢ -(10 * t ^ 2 * rexp (t ^ 2 * ‖x - c‖ ^ 2)) ≤ 4 * (t ^ 2) ^ 2 * ‖x - c‖ ^ 2 - 6 * t ^ 2 ∧ 4 * (t ^ 2) ^ 2 * ‖x - c‖ ^ 2 - 6 * t ^ 2 ≤ 10 * t ^ 2 * rexp (t ^ 2 * ‖x - c‖ ^ 2)
      constructor <;> nlinarith [mul_nonneg (sq_nonneg t) p, mul_le_mul_of_nonneg_left this (sq_nonneg t), sq_nonneg t]
    --> ⊢ Set.EqOn (fun x => ∫ (x_1 : E), ga (x ^ 2) c x_1 * (La f) x_1) (fun t => ∫ (x : E), (4 * (t ^ 2) ^ 2 * ‖x - c‖ ^ 2 - 6 * t ^ 2) * ga (t ^ 2) c x * f x) (Set.Ioc 0 T)
    · intro t ht
      --> t : ℝ;  ht : t ∈ Set.Ioc 0 T
      --> ⊢ (fun x => ∫ (x_1 : E), ga (x ^ 2) c x_1 * (La f) x_1) t = (fun t => ∫ (x : E), (4 * (t ^ 2) ^ 2 * ‖x - c‖ ^ 2 - 6 * t ^ 2) * ga (t ^ 2) c x * f x) t
      have p : 0 < t^2 := pow_pos ht.1 2
      have := (ip_La (Ga (t^2) c) f).trans (La_ip ..).symm
      --> this : ⟪Ga (t ^ 2) c, La f⟫ = ⟪La (Ga (t ^ 2) c), f⟫
      beta_reduce; generalize t^2 = a at p this ⊢
      --> a : ℝ;  p : 0 < a;  this : ⟪Ga a c, La f⟫ = ⟪La (Ga a c), f⟫
      --> ⊢ ∫ (x : E), ga a c x * (La f) x = ∫ (x : E), (4 * a ^ 2 * ‖x - c‖ ^ 2 - 6 * a) * ga a c x * f x
      simpa only [ip, Ga_ap p, La_Ga p] using this
  obtain ⟨C,_,b⟩ := f.bdd
  --> C : ℝ;  left✝ : 0 ≤ C;  b : ∀ (x : E), |f x| ≤ C
  have B : Tendsto (fun T : ℝ => ∫ x, ga 1 0 x * f (c + T⁻¹ • x)) atTop (𝓝 (∫ x, ga 1 0 x * f c)) := by
    refine tendsto_integral_filter_of_dominated_convergence _ (.of_forall fun T => Continuous.aestronglyMeasurable (by unfold ga; fun_prop)) (.of_forall fun T => .of_forall fun x => ?_) ((Ga 1 0).int.norm.mul_const C) (.of_forall fun x => ((f.cont.tendsto c).comp ?_).const_mul _)
    --> T : ℝ;  x : E  ⊢ ‖ga 1 0 x * f (c + T⁻¹ • x)‖ ≤ ‖(Ga 1 0) x‖ * C
    · rw [norm_mul, Ga_ap one_pos]; gcongr; /-> ⊢ ‖f (c + T⁻¹ • x)‖ ≤ C -/ exact b _
    --> x : E  ⊢ Tendsto (fun n => c + n⁻¹ • x) atTop (𝓝 c)
    · simpa using ((tendsto_inv_atTop_zero (𝕜 := ℝ)).smul_const x).const_add c
  rw [e, tendsto_nhds_unique (intervalIntegral_tendsto_integral_Ioi 0 i tendsto_id) ((B.const_mul (-2)).congr' ((eventually_gt_atTop 0).mono fun T h => (A T h).symm)), integral_mul_const, ga_int one_pos]
  --> ⊢ 2 / √π * (-2 * (pp * rr 1 * f c)) = -4 * π * f c
  simp [pp, rr]; field_simp; /-> ⊢ 2 ^ 2 * f c = f c * 4 -/ ring
lemma dual (f v : O) {m : ℝ} (h : 0 < m) : 2*⟪f,v⟫ ≤ CC f f/(4*π*m) + m*TT v v := by
  have e (f) : CC f (La v) = -4*π*⟪f,v⟫ := by rw [CC_it, ip, ← integral_const_mul]; congr 1; ext; rw [green]; /-> x✝ : E  ⊢ f x✝ * (-4 * π * v x✝) = -4 * π * (f x✝ * v x✝) -/ ring
  have := CC_nn (f + m • La v)
  --> this : 0 ≤ (CC (f + m • La v)) (f + m • La v)
  simp only [map_add, map_smul, LinearMap.add_apply, LinearMap.smul_apply, smul_eq_mul, CC_c (La v) f, e, La_ip] at this
  --> this : 0 ≤ (CC f) f + m * (-4 * π * ⟪f, v⟫) + m * (-4 * π * ⟪f, v⟫ + m * (-4 * π * -TT v v))
  rw [← sub_le_iff_le_add, le_div_iff₀ (by positivity)]; /-> ⊢ (2 * ⟪f, v⟫ - m * TT v v) * (4 * π * m) ≤ (CC f) f -/ linarith
def b0 (x : ℝ) := ∫ t in (0:ℝ)..1, exp (-x*t^2)
lemma VV_Ga {a} (h : 0 < a) (A c) : VV c (Ga a A) = 2*π/a * b0 (a*‖A-c‖^2) := by
  obtain ⟨i,e⟩ := VV_rep c (Ga a A)
  --> i : IntegrableOn (fun t => ∫ (x : E), ga (t ^ 2) c x * (Ga a A) x) (Set.Ioi 0) volume
  --> e : (VV c) (Ga a A) = 2 / √π * ∫ (t : ℝ) in Set.Ioi 0, ∫ (x : E), ga (t ^ 2) c x * (Ga a A) x
  have p (t : ℝ) : 0 < t^2+a := by positivity
  simp only [Ga_ap h, ga2 (p _)] at i e
  --> i : IntegrableOn (fun t => pp * rr (t ^ 2 + a) * ga (t ^ 2 * a / (t ^ 2 + a)) A c) (Set.Ioi 0) volume
  --> e : (VV c) (Ga a A) = 2 / √π * ∫ (t : ℝ) in Set.Ioi 0, pp * rr (t ^ 2 + a) * ga (t ^ 2 * a / (t ^ 2 + a)) A c
  have d (u : ℝ) := ((show Continuous fun t => exp (-(a*‖A-c‖^2)*t^2) by fun_prop).integral_hasStrictDerivAt 0 u).hasDerivAt
  --> d : ∀ (u : ℝ), HasDerivAt (fun u => ∫ (x : ℝ) in 0..u, rexp (-(a * ‖A - c‖ ^ 2) * x ^ 2)) (rexp (-(a * ‖A - c‖ ^ 2) * u ^ 2)) u
  have l : Tendsto (fun t : ℝ => t/√(t^2+a)) atTop (𝓝 1) := by
    have := ((((tendsto_inv_atTop_zero (𝕜 := ℝ)).pow 2).const_mul a).const_add 1).sqrt.inv₀ (by simp)
    --> this : Tendsto (fun x => (√(1 + a * x⁻¹ ^ 2))⁻¹) atTop (𝓝 (√(1 + a * 0 ^ 2))⁻¹)
    rw [show (√(1+a*0^2))⁻¹ = 1 by simp] at this
    --> this : Tendsto (fun x => (√(1 + a * x⁻¹ ^ 2))⁻¹) atTop (𝓝 1)
    refine this.congr' ((eventually_gt_atTop 0).mono fun t k => ?_)
    --> t : ℝ;  k : 0 < t  ⊢ (√(1 + a * t⁻¹ ^ 2))⁻¹ = (fun t => t / √(t ^ 2 + a)) t
    beta_reduce; /-> ⊢ (√(1 + a * t⁻¹ ^ 2))⁻¹ = t / √(t ^ 2 + a) -/ rw [show 1+a*t⁻¹^2 = (t^2+a)/t^2 by field_simp, sqrt_div (p t).le, sqrt_sq k.le, inv_div]
  rw [e, integral_Ioi_of_hasDerivAt_of_tendsto' (fun t _ => ?_) i (((d 1).continuousAt.tendsto.comp l).const_mul (pp/a))]
  --> ⊢ 2 / √π * ((pp / a * ∫ (x : ℝ) in 0..1, rexp (-(a * ‖A - c‖ ^ 2) * x ^ 2)) - pp / a * ((fun u => ∫ (x : ℝ) in 0..u, rexp (-(a * ‖A - c‖ ^ 2) * x ^ 2)) ∘ fun t => t / √(t ^ 2 + a)) 0) = 2 * π / a * b0 (a * ‖A - c‖ ^ 2)
  · simp [b0, pp]; /-> ⊢ 2 / √π * (π * √π / a * ∫ (x : ℝ) in 0..1, rexp (-(a * ‖A - c‖ ^ 2 * x ^ 2))) = 2 * π / a * ∫ (x : ℝ) in 0..1, rexp (-(a * ‖A - c‖ ^ 2 * x ^ 2)) -/ field_simp
  --> t : ℝ;  x✝ : t ∈ Set.Ici 0
  --> ⊢ HasDerivAt (fun x => pp / a * ((fun u => ∫ (x : ℝ) in 0..u, rexp (-(a * ‖A - c‖ ^ 2) * x ^ 2)) ∘ fun t => t / √(t ^ 2 + a)) x) (pp * rr (t ^ 2 + a) * ga (t ^ 2 * a / (t ^ 2 + a)) A c) t
  · have q := sqrt_pos.2 (p t)
    --> q : 0 < √(t ^ 2 + a)
    refine (((d _).comp t ((hasDerivAt_id' t).fun_div (((hasDerivAt_pow 2 t).add_const a).sqrt (p t).ne') q.ne')).const_mul (pp/a)).congr_deriv ?_
    --> ⊢ pp / a * (rexp (-(a * ‖A - c‖ ^ 2) * (t / √(t ^ 2 + a)) ^ 2) * ((1 * √(t ^ 2 + a) - t * (↑2 * t ^ (2 - 1) / (2 * √(t ^ 2 + a)))) / √(t ^ 2 + a) ^ 2)) = pp * rr (t ^ 2 + a) * ga (t ^ 2 * a / (t ^ 2 + a)) A c
    rw [show exp (-(a*‖A-c‖^2)*(t/√(t^2+a))^2) = ga (t^2*a/(t^2+a)) A c by rw [ga, div_pow, sq_sqrt (p t).le, norm_sub_rev]; congr 1; /-> ⊢ -(a * ‖c - A‖ ^ 2) * (t ^ 2 / (t ^ 2 + a)) = -(t ^ 2 * a / (t ^ 2 + a)) * ‖c - A‖ ^ 2 -/ ring]
    --> ⊢ pp / a * (ga (t ^ 2 * a / (t ^ 2 + a)) A c * …) = …
    have s := sq_sqrt (p t).le
    --> s : √(t ^ 2 + a) ^ 2 = t ^ 2 + a
    rw [rr, s]; generalize ga _ _ _ = g; norm_num; field_simp; rw [s]; /-> g : ℝ  ⊢ pp * g * (t ^ 2 + a - t ^ 2) = pp * a * g -/ ring
lemma CC_Ga {a b} (h : 0 < a) (k : 0 < b) (A B) : CC (Ga a A) (Ga b B) = 2*π*pp/(a*b*√(a+b)) * b0 (a*b/(a+b)*‖A-B‖^2) := by
  have m : 0 < a*b/(a+b) := by positivity
  have this (s : ℝ) (hs : 0 ≤ s) : II (Gw s (tn (Ga a A) (Ga b B))) = pp*rr (a+b) * ∫ x, ga s B x * Ga (a*b/(a+b)) A x := by
    have e (x y) : Gw s (tn (Ga a A) (Ga b B)) (x,y) = ga a A x * (ga s x y * ga b B y) := by
      simp [Gw_ap hs, Ga_ap, h, k, ga_s, ga_c s x y]; /-> ⊢ ga s y x * (ga a A x * ga b B y) = ga a A x * (ga s y x * ga b B y) -/ ring
    have p : 0 < s+b := by positivity
    simp only [fub, e, integral_const_mul, ga2 p]; simp only [mul_left_comm (ga a A _), Ga_ap m, integral_const_mul]
    --> ⊢ pp * rr (s + b) * ∫ (a_1 : E), ga a A a_1 * ga (s * b / (s + b)) B a_1 = pp * rr (a + b) * ∫ (x : E), ga s B x * ga (a * b / (a + b)) A x
    rw [ga2 (by positivity), ga2 (by positivity), ga_c _ A B]
    --> ⊢ pp * rr (s + b) * (pp * rr (a + s * b / (s + b)) * ga (a * (s * b / (s + b)) / (a + s * b / (s + b))) B A) = pp * rr (a + b) * (pp * rr (s + a * b / (a + b)) * ga (s * (a * b / (a + b)) / (s + a * b / (a + b))) B A)
    have e1 : rr (s+b) * rr (a+s*b/(s+b)) = rr (a+b) * rr (s+a*b/(a+b)) := by rw [← rr_mul p, ← rr_mul (by positivity)]; congr 1; field_simp; /-> ⊢ (s + b) * a + s * b = s * (a + b) + b * a -/ ring
    rw [show a*(s*b/(s+b))/(a+s*b/(s+b)) = s*(a*b/(a+b))/(s+a*b/(a+b)) by field_simp; /-> ⊢ s * (s * (a + b) + a * b) = s * (a * (s + b) + s * b) -/ ring]
    --> ⊢ pp * rr (s + b) * (pp * rr (a + s * b / (s + b)) * …) = pp * rr (a + b) * (pp * rr (s + a * b / (a + b)) * ga (s * (a * b / (a + b)) / (s + a * b / (a + b))) B A)
    generalize ga _ _ _ = g; /-> g : ℝ  ⊢ pp * rr (s + b) * (pp * rr (a + s * b / (s + b)) * g) = pp * rr (a + b) * (pp * rr (s + a * b / (a + b)) * g) -/ linear_combination pp^2*g*e1
  simp only [CC_rep, this _ (sq_nonneg _), integral_const_mul]
  --> ⊢ 2 / √π * (pp * rr (a + b) * ∫ (a_1 : ℝ) in Set.Ioi 0, ∫ (x : E), ga (a_1 ^ 2) B x * (Ga (a * b / (a + b)) A) x) = …
  rw [mul_left_comm, ← (VV_rep ..).2, VV_Ga m, rr]; /-> ⊢ pp * (1 / ((a + b) * √(a + b))) * (2 * π / (a * b / (a + b)) * b0 (a * b / (a + b) * ‖A - B‖ ^ 2)) = … -/ field_simp
end HF
namespace HF
lemma bcs {V} [AddCommGroup V] [Module ℝ V] (P : V →ₗ[ℝ] V →ₗ[ℝ] ℝ) (s : ∀ x y, P x y = P y x) (p : ∀ x, 0 ≤ P x x) (x y) : |P x y| ≤ √(P x x * P y y) := by
  have := discrim_le_zero (a := P x x) (b := 2*P x y) (c := P y y) fun t => by
    --> t : ℝ  ⊢ 0 ≤ (P x) x * (t * t) + 2 * (P x) y * t + (P y) y
    have := p (t • x + y); simp [s y x] at this; /-> this : 0 ≤ t * (t * (P x) x + (P x) y) + (t * (P x) y + (P y) y) -/ linarith
  --> this : discrim ((P x) x) (2 * (P x) y) ((P y) y) ≤ 0
  unfold discrim at this; /-> this : (2 * (P x) y) ^ 2 - 4 * (P x) x * (P y) y ≤ 0 -/ exact abs_le_sqrt (by linarith)
lemma bcont {V} [AddCommGroup V] [Module ℝ V] (P : V →ₗ[ℝ] V →ₗ[ℝ] ℝ) (s : ∀ x y, P x y = P y x) (p : ∀ x, 0 ≤ P x x) {u : ℕ → V} {f}
    (h : Tendsto (fun n => P (u n-f) (u n-f)) atTop (𝓝 0)) : Tendsto (fun n => P (u n) (u n)) atTop (𝓝 (P f f)) := by
  have : Tendsto (fun n => P (u n-f) f) atTop (𝓝 0) := squeeze_zero_norm (fun n => bcs P s p _ _) (by simpa only [zero_mul, sqrt_zero] using (h.mul_const (P f f)).sqrt)
  have := ((h.add this).add this).add_const (P f f)
  --> this : Tendsto (fun x => (P (u x - f)) (u x - f) + (P (u x - f)) f + (P (u x - f)) f + (P f) f) atTop (𝓝 (0 + 0 + 0 + (P f) f))
  simp only [zero_add] at this
  --> this : Tendsto (fun x => (P (u x - f)) (u x - f) + (P (u x - f)) f + (P (u x - f)) f + (P f) f) atTop (𝓝 ((P f) f))
  exact this.congr fun n => by simp [s f]
section
variable {F : Type} [NormedAddCommGroup F] [NormedSpace ℝ F] [FiniteDimensional ℝ F] [MeasureSpace F] [BorelSpace F] [(volume : Measure F).IsAddHaarMeasure]
def Cv (u : ℕ → N F) (f : N F) := Tendsto u atTop (𝓝 f) ∧ ∀ v, Tendsto (fun n => D v (u n)) atTop (𝓝 (D v f))
variable {u w : ℕ → N F} {f g : N F}
lemma Cv.const (f : N F) : Cv (fun _ => f) f := ⟨tendsto_const_nhds, fun _ => tendsto_const_nhds⟩
lemma Cv.add (h : Cv u f) (k : Cv w g) : Cv (fun n => u n + w n) (f+g) := ⟨h.1.add k.1, fun v => by simpa using (h.2 v).add (k.2 v)⟩
lemma Cv.sub (h : Cv u f) (k : Cv w g) : Cv (fun n => u n - w n) (f-g) := ⟨h.1.sub k.1, fun v => by simpa using (h.2 v).sub (k.2 v)⟩
lemma Cv.smul (h : Cv u f) {c : ℕ → ℝ} {a} (k : Tendsto c atTop (𝓝 a)) : Cv (fun n => c n • u n) (a • f) := ⟨k.smul h.1, fun v => by simpa using k.smul (h.2 v)⟩
lemma Cv.sum {ι} (s : Finset ι) {u : ι → ℕ → N F} {f : ι → N F} (h : ∀ i ∈ s, Cv (u i) (f i)) : Cv (fun n => ∑ i ∈ s, u i n) (∑ i ∈ s, f i) :=
  ⟨tendsto_finset_sum _ fun i k => (h i k).1, fun v => by simpa using tendsto_finset_sum _ fun i k => (h i k).2 v⟩
lemma Cv.T (h : Cv u f) (R : Fr F) : Tendsto (fun n => R.T (u n)) atTop (𝓝 (R.T f)) := tendsto_finset_sum _ fun _ _ => (h.2 _).inner (h.2 _)
lemma Fr.int2 (R : Fr F) (f g : N F) : Integrable fun x => ‖R.p x‖⁻¹ * (f x * g x) :=
  (((R.hyd (f+g) one_pos).1.sub (R.hyd (f-g) one_pos).1).div_const 4).congr (.of_forall fun x => by simp; /-> ⊢ (‖R.p x‖⁻¹ * (f x + g x) ^ 2 - ‖R.p x‖⁻¹ * (f x - g x) ^ 2) / 4 = ‖R.p x‖⁻¹ * (f x * g x) -/ ring)
def Fr.B (R : Fr F) : N F →ₗ[ℝ] N F →ₗ[ℝ] ℝ := LinearMap.mk₂ ℝ (fun f g => ∫ x, ‖R.p x‖⁻¹ * (f x * g x))
  (by intros; simp only [add_ap, add_mul, mul_add]; exact integral_add (R.int2 ..) (R.int2 ..)) (by intros; rw [← integral_smul]; congr 1; ext; simp; /-> c✝ : ℝ;  x✝ : F  ⊢ ‖R.p x✝‖⁻¹ * (c✝ * m✝ x✝ * n✝ x✝) = c✝ * (‖R.p x✝‖⁻¹ * (m✝ x✝ * n✝ x✝)) -/ ring)
  (by intros; simp only [add_ap, add_mul, mul_add]; exact integral_add (R.int2 ..) (R.int2 ..)) (by intros; rw [← integral_smul]; congr 1; ext; simp; /-> c✝ : ℝ;  x✝ : F  ⊢ ‖R.p x✝‖⁻¹ * (m✝ x✝ * (c✝ * n✝ x✝)) = c✝ * (‖R.p x✝‖⁻¹ * (m✝ x✝ * n✝ x✝)) -/ ring)
lemma Fr.VB (R : Fr F) (f) : R.V f = R.B f f := by simp [Fr.V, Fr.B, sq]
lemma Cv.V (h : Cv u f) (R : Fr F) : Tendsto (fun n => R.V (u n)) atTop (𝓝 (R.V f)) := by
  have p (f) : 0 ≤ R.B f f := R.VB f ▸ integral_nonneg fun x => by positivity
  simp only [R.VB]
  --> ⊢ Tendsto (fun n => (R.B (u n)) (u n)) atTop (𝓝 ((R.B f) f))
  have k := h.sub (.const f)
  --> k : Cv (fun n => u n - f) (f - f)
  refine bcont _ (by simp [Fr.B, mul_comm]) p (squeeze_zero (fun _ => p _) (g := fun n => R.T (u n-f) + ⟪u n-f,u n-f⟫) (fun n => ?_) ?_)
  --> n : ℕ  ⊢ (R.B (u n - f)) (u n - f) ≤ R.T (u n - f) + ⟪u n - f, u n - f⟫
  · have := (R.hyd (u n-f) one_pos).2; rw [R.VB] at this; /-> this : 2 * 1 * (R.B (u n - f)) (u n - f) ≤ R.T (u n - f) + 1 ^ 2 * ⟪u n - f, u n - f⟫ -/ linarith [p (u n-f)]
  --> ⊢ Tendsto (fun n => R.T (u n - f) + ⟪u n - f, u n - f⟫) atTop (𝓝 0)
  · simpa only [sub_self, show R.T 0 = 0 by simp [Fr.T], inner_zero_left, add_zero] using (k.T R).add (k.1.inner (𝕜 := ℝ) k.1)
lemma dct (b : N F) (h : ∀ n x, |u n x| ≤ |b x|) (t : ∀ x, Tendsto (u · x) atTop (𝓝 (f x))) : Tendsto u atTop (𝓝 f) := by
  rw [tendsto_iff_norm_sub_tendsto_zero]
  --> ⊢ Tendsto (fun e => ‖u e - f‖) atTop (𝓝 0)
  have := tendsto_integral_of_dominated_convergence (F := fun n x => pw (u n-f) (u n-f) x) (f := fun _ => 0) _ (fun n => (N.int _).1) ((pw b b + pw f f).int.const_mul 2)
    (fun n => .of_forall fun x => by
      --> n : ℕ;  x : F  ⊢ ‖((pw (u n - f)) (u n - f)) x‖ ≤ 2 * ((pw b) b + (pw f) f) x
      rw [pw_ap, norm_of_nonneg (mul_self_nonneg _)]; simp; /-> ⊢ ((u n) x - f x) * ((u n) x - f x) ≤ 2 * (b x * b x + f x * f x) -/ nlinarith [sq_le_sq.2 (h n x), sq_nonneg (u n x+f x)])
    (.of_forall fun x => by simpa only [pw_ap, sub_ap, sub_self, mul_zero] using ((t x).sub_const (f x)).mul ((t x).sub_const (f x)))
  --> this : Tendsto (fun n => ∫ (a : F), ((pw (u n - f)) (u n - f)) a) atTop (𝓝 (∫ (a : F), 0))
  simpa only [integral_zero, sqrt_zero, pw_ap, ← ip, ← norm_eq_sqrt_real_inner] using this.sqrt
end
lemma norm_tn (a b) : ‖tn a b‖ = ‖a‖*‖b‖ := by simp only [norm_eq_sqrt_real_inner, ip_tn, sqrt_mul real_inner_self_nonneg]
def tL : O →L[ℝ] O →L[ℝ] K := tn.mkContinuous₂ 1 (by simp [norm_tn])
lemma t_tn {u w : ℕ → O} {f g} (h : Tendsto u atTop (𝓝 f)) (k : Tendsto w atTop (𝓝 g)) : Tendsto (fun n => tn (u n) (w n)) atTop (𝓝 (tn f g)) :=
  (tL.continuous₂.tendsto (f,g)).comp (h.prodMk_nhds k)
lemma Cv.tn {u w f g} (h : Cv u f) (k : Cv w g) : Cv (fun n => tn (u n) (w n)) (tn f g) :=
  ⟨t_tn h.1 k.1, fun v => by simp only [D_tn]; /-> ⊢ Tendsto (fun n => (HF.tn ((D v.1) (u n))) (w n) + (HF.tn (u n)) ((D v.2) (w n))) atTop (𝓝 ((HF.tn ((D v.1) f)) g + (HF.tn f) ((D v.2) g))) -/ exact (t_tn (h.2 _) k.1).add (t_tn h.1 (k.2 _))⟩
lemma Cv.sw {u f} (h : Cv u f) : Cv (fun n => sw (u n)) (sw f) := by
  have c : Continuous HF.sw := (HF.sw.isometryOfInner (by simp [ip_sw])).continuous
  exact ⟨(c.tendsto _).comp h.1, fun v => by simp only [D_sw]; /-> v : E × E  ⊢ Tendsto (fun n => HF.sw ((D v.swap) (u n))) atTop (𝓝 (HF.sw ((D v.swap) f))) -/ exact (c.tendsto _).comp (h.2 _)⟩
def Clo {F : Type} [NormedAddCommGroup F] [NormedSpace ℝ F] [FiniteDimensional ℝ F] [MeasureSpace F] [BorelSpace F] [(volume : Measure F).IsAddHaarMeasure] (S : Submodule ℝ (N F)) : Submodule ℝ (N F) where
  carrier := {f | ∃ u, (∀ n, u n ∈ S) ∧ Cv u f}
  add_mem' := fun ⟨_,a,b⟩ ⟨_,c,d⟩ => ⟨_, fun n => S.add_mem (a n) (c n), b.add d⟩
  zero_mem' := ⟨_, fun _ => S.zero_mem, .const 0⟩
  smul_mem' := fun c _ ⟨_,a,b⟩ => ⟨_, fun n => S.smul_mem c (a n), b.smul tendsto_const_nhds⟩
def CS : Submodule ℝ O where
  carrier := {f | ContDiff ℝ (⊤ : ℕ∞) f ∧ HasCompactSupport f}
  add_mem' h k := ⟨h.1.add k.1, h.2.add k.2⟩
  zero_mem' := ⟨contDiff_const, HasCompactSupport.zero⟩
  smul_mem' c f h := ⟨contDiff_const.mul h.1, h.2.mul_left (f := fun _ => c)⟩
lemma Ga_clo {a} (h : 0 < a) (A) : Ga a A ∈ Clo CS := by
  have sm : ContDiff ℝ (⊤ : ℕ∞) (Ga a A) := by
    rw [funext (Ga_ap h A)]; /-> ⊢ ContDiff ℝ (↑⊤) (ga a A) -/ exact (contDiff_const.mul ((contDiff_id.sub contDiff_const).norm_sq ℝ)).exp
  generalize Ga a A = f at *
  --> f : O;  sm : ContDiff ℝ ↑⊤ ⇑f  ⊢ f ∈ Clo CS
  let b : ContDiffBump (0:E) := ⟨1,2,one_pos,one_lt_two⟩
  let c : O := .mk b (nice_cs b.contDiff b.hasCompactSupport)
  have c0 : c 0 = 1 := b.one_of_mem_closedBall (by simp [b])
  have t := tendsto_one_div_add_atTop_nhds_zero_nat (𝕜 := ℝ)
  --> t : Tendsto (fun n => 1 / (↑n + 1)) atTop (𝓝 0)
  let M (c f : O) (n : ℕ) : O := Mu (fun x => c ((1/(n+1):ℝ) • x)) (c.nice.multc ((1/(n+1):ℝ) • .id ℝ E)) f
  have l (c f : O) : Tendsto (M c f) atTop (𝓝 (c 0 • f)) := by
    obtain ⟨C,p,k⟩ := c.bdd
    --> C : ℝ;  p : 0 ≤ C;  k : ∀ (x : E), |c x| ≤ C
    refine dct (C • f) (fun n x => ?_) fun x => ((c.cont.tendsto 0).comp (by simpa using t.smul_const x)).mul_const (f x)
    --> n : ℕ;  x : E  ⊢ |(M c f n) x| ≤ |(C • f) x|
    change |c _ * f x| ≤ |C * f x|
    --> ⊢ |c ((1 / (↑n + 1)) • x) * f x| ≤ |C * f x|
    rw [abs_mul, abs_mul, abs_of_nonneg p]; gcongr; /-> ⊢ |c ((1 / (↑n + 1)) • x)| ≤ C -/ exact k _
  refine ⟨M c f, fun n => ⟨(b.contDiff.comp (contDiff_const_smul (1/(n+1):ℝ))).mul sm, (b.hasCompactSupport.comp_smul (c := (1/(n+1):ℝ)) (by positivity)).mul_right⟩, by simpa [c0] using l c f, fun v => ?_⟩
  --> v : E  ⊢ Tendsto (fun n => (D v) (M c f n)) atTop (𝓝 ((D v) f))
  have := (t.smul (l (D v c) f)).add (l c (D v f))
  --> this : Tendsto (fun x => (1 / (↑x + 1)) • M ((D v) c) f x + M c ((D v) f) x) atTop (𝓝 (0 • ((D v) c) 0 • f + c 0 • (D v) f))
  simp only [c0, zero_smul, one_smul, zero_add] at this
  --> this : Tendsto (fun x => (1 / (↑x + 1)) • M ((D v) c) f x + M c ((D v) f) x) atTop (𝓝 ((D v) f))
  refine this.congr fun n => N.ext fun x => (D_eq ((D_l c ((1/(n+1):ℝ) • x) ((1/(n+1):ℝ) • v)).mul (D_l f x v)) (fun s => ?_) ?_).symm
  --> n : ℕ;  x : E;  s : ℝ
  --> ⊢ (M c f n) (x + s • v) = ((fun t => c ((1 / (↑n + 1)) • x + t • (1 / (↑n + 1)) • v)) * fun t => f (x + t • v)) s
  · change c _ * _ = c _ * _; /-> ⊢ c ((1 / (↑n + 1)) • (x + s • v)) * f (x + s • v) = c ((1 / (↑n + 1)) • x + s • (1 / (↑n + 1)) • v) * (fun t => f (x + t • v)) s -/ rw [smul_add, smul_comm s]
  --> n : ℕ;  x : E
  --> ⊢ ((D ((1 / (↑n + 1)) • v)) c) ((1 / (↑n + 1)) • x) * f (x + 0 • v) + c ((1 / (↑n + 1)) • x + 0 • (1 / (↑n + 1)) • v) * ((D v) f) x = ((1 / (↑n + 1)) • M ((D v) c) f n + M c ((D v) f) n) x
  · rw [show ∀ (s : ℝ) y, D (s • v) c y = s * D v c y from fun s y => map_smul (fderiv ℝ c y) s v]
    --> ⊢ 1 / (↑n + 1) * ((D v) c) ((1 / (↑n + 1)) • x) * f (x + 0 • v) + … = …
    change _ = _ * (D v c _ * f x) + c _ * D v f x; /-> ⊢ … = 1 / (↑n + 1) * (((D v) c) ((1 / (↑n + 1)) • x) * f x) + c ((1 / (↑n + 1)) • x) * ((D v) f) x -/ simp [mul_assoc]
open InnerProductSpace in
lemma gsN (c : ℕ → O) (m : ℕ) (h : ∀ i, c i ∈ Clo CS) (nz : ∀ i < m, gramSchmidt ℝ c i ≠ 0) :
    ∃ u : ℕ → Fin m → O, (∀ n i, u n i ∈ CS) ∧ (∀ᶠ n in atTop, Orthonormal ℝ (u n)) ∧ ∀ i, Cv (u · i) (gramSchmidtNormed ℝ c i.1) := by
  choose w a b using h
  --> w : ℕ → ℕ → N E;  a : ∀ (i n : ℕ), w i n ∈ CS;  b : ∀ (i : ℕ), Cv (w i) (c i)
  have e (c : ℕ → O) (i) := eq_sub_of_add_eq (gramSchmidt_def'' ℝ c i).symm
  --> e : ∀ (c : ℕ → O) (i : ℕ), gramSchmidt ℝ c i = c i - ∑ i_1 < i, (⟪gramSchmidt ℝ c i_1, c i⟫_ℝ / ↑‖gramSchmidt ℝ c i_1‖ ^ 2) • gramSchmidt ℝ c i_1
  have A (i) (k : i < m) : Cv (fun n => gramSchmidt ℝ (w · n) i) (gramSchmidt ℝ c i) := by
    induction i using Nat.strong_induction_on with | _ i ih =>
    --> ih : ∀ m_1 < i, m_1 < m → Cv (fun n => gramSchmidt ℝ (fun x => w x n) m_1) (gramSchmidt ℝ c m_1)
    simp only [e _ i]
    --> ⊢ Cv (fun n => w i n - ∑ i_1 < i, (⟪gramSchmidt ℝ (fun x => w x n) i_1, w i n⟫_ℝ / ↑‖gramSchmidt ℝ (fun x => w x n) i_1‖ ^ 2) • gramSchmidt ℝ (fun x => w x n) i_1) (c i - ∑ i_1 < i, (⟪gramSchmidt ℝ c i_1, c i⟫_ℝ / ↑‖gramSchmidt ℝ c i_1‖ ^ 2) • gramSchmidt ℝ c i_1)
    refine (b i).sub (Cv.sum _ fun j l => ?_)
    --> j : ℕ;  l : j ∈ Iio i
    --> ⊢ Cv (fun n => (⟪gramSchmidt ℝ (fun x => w x n) j, w i n⟫_ℝ / ↑‖gramSchmidt ℝ (fun x => w x n) j‖ ^ 2) • gramSchmidt ℝ (fun x => w x n) j) ((⟪gramSchmidt ℝ c j, c i⟫_ℝ / ↑‖gramSchmidt ℝ c j‖ ^ 2) • gramSchmidt ℝ c j)
    rw [mem_Iio] at l
    --> l : j < i
    have := ih j l (by omega)
    --> this : Cv (fun n => gramSchmidt ℝ (fun x => w x n) j) (gramSchmidt ℝ c j)
    exact this.smul ((this.1.inner (b i).1).div (this.1.norm.pow 2) (by simpa using nz j (by omega)))
  refine ⟨fun n i => gramSchmidtNormed ℝ (w · n) i.1, fun n i => CS.smul_mem _ (Submodule.span_le.2 ?_ (gramSchmidt_mem_span ℝ _ le_rfl)), ?_, fun i => (A i i.2).smul ((A i i.2).1.norm.inv₀ (by simpa using nz i i.2))⟩
  --> n : ℕ;  i : Fin m  ⊢ (fun x => w x n) '' Set.Iic ↑i ⊆ ↑CS
  · rintro _ ⟨j,_,rfl⟩; /-> j : ℕ;  left✝ : j ∈ Set.Iic ↑i  ⊢ (fun x => w x n) j ∈ ↑CS -/ exact a j n
  --> ⊢ ∀ᶠ (n : ℕ) in atTop, Orthonormal ℝ ((fun n i => gramSchmidtNormed ℝ (fun x => w x n) ↑i) n)
  filter_upwards [eventually_all.2 fun i : Fin m => (A i i.2).1.eventually_ne (nz i i.2)] with n k
  --> n : ℕ;  k : ∀ (i : Fin m), gramSchmidt ℝ (fun x => w x n) ↑i ≠ 0
  --> ⊢ Orthonormal ℝ fun i => gramSchmidtNormed ℝ (fun x => w x n) ↑i
  exact ⟨fun i => norm_smul_inv_norm (k i), fun i j l => by simp [gramSchmidtNormed, inner_smul_left, inner_smul_right, gramSchmidt_orthogonal ℝ _ (Fin.val_injective.ne l)]⟩
def gam (φ : Fin 15 → O) : K := ∑ i, tn (φ i) (φ i)
def rho (φ : Fin 15 → O) : O := ∑ i, pw (φ i) (φ i)
def Vn : O →ₗ[ℝ] ℝ := ∑ k : Fin 7, (nuclei.get k).1 • VV (nuclei.get k).2
def one (φ : Fin 15 → O) := (∑ i, (TT (φ i) (φ i)/2 - Vn (pw (φ i) (φ i)))) - R2.V (gam φ)/2
def En (α β : Fin 15 → O) := one α + one β + CC (rho α + rho β) (rho α + rho β)/2 + nuclearRepulsion nuclei
lemma B_tn (a b c d) : R2.B (tn a b) (tn c d) = CC (pw a c) (pw b d) := by
  rw [CC_eq, Fr.B, LinearMap.mk₂_apply]; congr 1; ext; simp only [R2, tn_ap, pw_ap]; /-> x✝ : E × E  ⊢ ‖x✝.1 - x✝.2‖⁻¹ * (a x✝.1 * b x✝.2 * (c x✝.1 * d x✝.2)) = ‖x✝.1 - x✝.2‖⁻¹ * (a x✝.1 * c x✝.1 * (b x✝.2 * d x✝.2)) -/ ring
lemma En_eq (α β : Fin 15 → O) : hartreeFock nuclei (fun i => α i) (fun i => β i) = En α β := by
  have g (f : O) : gradientEnergy f = TT f f/2 := by
    simp only [TT, ipI, ← map_sum]; rw [II_eq, ← integral_div, gradientEnergy]; congr 1; ext; rw [sum_ap, sum_div]; simp only [sq]; /-> x✝ : Space  ⊢ ∑ x, (fderiv ℝ (⇑f) x✝) (EuclideanSpace.single x 1) * (fderiv ℝ (⇑f) x✝) (EuclideanSpace.single x 1) / 2 = ∑ i, ((pw ((D (ee i)) f)) ((D (ee i)) f)) x✝ / 2 -/ rfl
  have o (φ : Fin 15 → O) : oneSpin (fun i => φ i) = one φ + Vn (rho φ) := by
    simp only [oneSpin, g, one, show ∀ f g : O, ⇑f * ⇑g = pw f g from fun _ _ => rfl, selfRep, Fr.VB, gam, rho, LinearMap.map_sum₂, sum_sub_distrib, ← sum_div]
    --> ⊢ (∑ i, TT (φ i) (φ i)) / 2 - (∑ i, ∑ i_1, (CC ((pw (φ i)) (φ i_1))) ((pw (φ i)) (φ i_1))) / 2 = (∑ i, TT (φ i) (φ i)) / 2 - ∑ x, Vn ((pw (φ x)) (φ x)) - (∑ i, (R2.B ((tn (φ i)) (φ i))) (∑ i, (tn (φ i)) (φ i))) / 2 + Vn (∑ i, (pw (φ i)) (φ i))
    simp only [map_sum, B_tn]; /-> ⊢ … = … - (∑ x, ∑ x_1, (CC ((pw (φ x)) (φ x_1))) ((pw (φ x)) (φ x_1))) / 2 + ∑ x, Vn ((pw (φ x)) (φ x)) -/ ring
  have r : (fun r => (∑ i, α i r^2) + ∑ i, β i r^2) = ⇑(rho α + rho β) := by ext; /-> x✝ : E  ⊢ ∑ i, (α i) x✝ ^ 2 + ∑ i, (β i) x✝ ^ 2 = (rho α + rho β) x✝ -/ simp [rho, sq]
  have v (f : O) : ∫ r, (nuclei.map fun n => n.1/‖r-n.2‖).sum * f r = Vn f := by
    simp only [Vn, LinearMap.sum_apply, LinearMap.smul_apply, VV_eq, smul_eq_mul, ← integral_const_mul]
    --> ⊢ … = ∑ d, ∫ (a : E), (nuclei.get d).1 * (‖a - (nuclei.get d).2‖⁻¹ * f a)
    rw [← integral_finset_sum _ fun k _ => (int1 _ f).const_mul _]; congr 1; ext x
    --> x : E
    --> ⊢ (List.map (fun n => n.1 / ‖x - n.2‖) nuclei).sum * f x = ∑ i, (nuclei.get i).1 * (‖x - (nuclei.get i).2‖⁻¹ * f x)
    rw [← Fin.sum_univ_fun_getElem, sum_mul]; /-> ⊢ ∑ i, nuclei[↑i].1 / ‖x - nuclei[↑i].2‖ * f x = ∑ i, (nuclei.get i).1 * (‖x - (nuclei.get i).2‖⁻¹ * f x) -/ exact sum_congr rfl fun k _ => mul_assoc ..
  rw [hartreeFock, o, o, r, electrostatic, v, selfRep, En, Vn.map_add]; /-> ⊢ one α + Vn (rho α) + (one β + Vn (rho β)) + (nuclearRepulsion nuclei + (CC (rho α + rho β)) (rho α + rho β) / 2 - (Vn (rho α) + Vn (rho β))) = one α + one β + (CC (rho α + rho β)) (rho α + rho β) / 2 + nuclearRepulsion nuclei -/ ring
open InnerProductSpace in
lemma final (L U : ℝ) (h : ∀ α β, Orthonormal ℝ α → Orthonormal ℝ β → L ≤ En α β) (c : ℕ → ℕ → O) (k : ∀ s i, c s i ∈ Clo CS)
    (nz : ∀ s < 2, ∀ i < 15, gramSchmidt ℝ (c s) i ≠ 0) (e : En (fun i => gramSchmidtNormed ℝ (c 0) i.1) (fun i => gramSchmidtNormed ℝ (c 1) i.1) < U) : Claim L ∧ ¬Claim U := by
  obtain ⟨u,u1,u2,u3⟩ := gsN _ 15 (k 0) (nz 0 (by simp))
  --> u : ℕ → Fin 15 → O;  u1 : ∀ (n : ℕ) (i : Fin 15), u n i ∈ CS
  --> u2 : ∀ᶠ (n : ℕ) in atTop, Orthonormal ℝ (u n)
  --> u3 : ∀ (i : Fin 15), Cv (fun x => u x i) (gramSchmidtNormed ℝ (c 0) ↑i)
  obtain ⟨w,w1,w2,w3⟩ := gsN _ 15 (k 1) (nz 1 (by simp))
  --> w : ℕ → Fin 15 → O;  w1 : ∀ (n : ℕ) (i : Fin 15), w n i ∈ CS
  --> w2 : ∀ᶠ (n : ℕ) in atTop, Orthonormal ℝ (w n)
  --> w3 : ∀ (i : Fin 15), Cv (fun x => w x i) (gramSchmidtNormed ℝ (c 1) ↑i)
  have A {u : ℕ → Fin 15 → O} {f : Fin 15 → O} (h : ∀ i, Cv (u · i) (f i)) : Tendsto (fun n => one (u n)) atTop (𝓝 (one f)) := by
    refine (tendsto_finset_sum _ fun i _ => (((h i).T (R1 0)).div_const 2).sub ?_).sub (((Cv.sum _ fun i _ => (h i).tn (h i)).V R2).div_const 2)
    --> i : Fin 15;  x✝ : i ∈ univ
    --> ⊢ Tendsto (fun n => Vn ((pw (u n i)) (u n i))) atTop (𝓝 (Vn ((pw (f i)) (f i))))
    simp only [Vn, LinearMap.sum_apply, LinearMap.smul_apply, ← R1V]
    --> ⊢ Tendsto (fun n => ∑ x, (nuclei.get x).1 • (R1 (nuclei.get x).2).V (u n i)) atTop (𝓝 (∑ x, (nuclei.get x).1 • (R1 (nuclei.get x).2).V (f i)))
    exact tendsto_finset_sum _ fun k _ => ((h i).V _).const_mul _
  have B {u w : ℕ → Fin 15 → O} {f g : Fin 15 → O} (h : ∀ i, Cv (u · i) (f i)) (k : ∀ i, Cv (w · i) (g i)) : Tendsto (fun n => CC (rho (u n)) (rho (w n))) atTop (𝓝 (CC (rho f) (rho g))) := by
    simp only [rho, map_sum, LinearMap.sum_apply, ← B_tn, ← Fr.VB]
    --> ⊢ Tendsto (fun n => ∑ x, ∑ x_1, R2.V ((tn (u n x_1)) (w n x))) atTop (𝓝 (∑ x, ∑ x_1, R2.V ((tn (f x_1)) (g x))))
    exact tendsto_finset_sum _ fun _ _ => tendsto_finset_sum _ fun _ _ => ((h _).tn (k _)).V _
  have C {f g : Fin 15 → O} (h : ∀ i, Cv (u · i) (f i)) (k : ∀ i, Cv (w · i) (g i)) : Tendsto (fun n => En (u n) (w n)) atTop (𝓝 (En f g)) := by
    simp only [En, map_add, LinearMap.add_apply]
    --> ⊢ Tendsto (fun n => one (u n) + one (w n) + ((CC (rho (u n))) (rho (u n)) + (CC (rho (w n))) (rho (u n)) + ((CC (rho (u n))) (rho (w n)) + (CC (rho (w n))) (rho (w n)))) / 2 + nuclearRepulsion nuclei) atTop (𝓝 (one f + one g + ((CC (rho f)) (rho f) + (CC (rho g)) (rho f) + ((CC (rho f)) (rho g) + (CC (rho g)) (rho g))) / 2 + nuclearRepulsion nuclei))
    exact (((A h).add (A k)).add ((((B h h).add (B k h)).add ((B h k).add (B k k))).div_const 2)).add_const _
  obtain ⟨n,a,b,l⟩ := (u2.and (w2.and ((C u3 w3).eventually_lt_const e))).exists
  --> n : ℕ;  a : Orthonormal ℝ (u n);  b : Orthonormal ℝ (w n);  l : En (u n) (w n) < U
  let S := {E | ∃ (α β : Fin 15 → Space → ℝ), AreOrbitals α ∧ AreOrbitals β ∧ E = hartreeFock nuclei α β}
  have m : En (u n) (w n) ∈ S := ⟨_, _, ⟨u1 n, orthonormal_iff_ite.1 a⟩, ⟨w1 n, orthonormal_iff_ite.1 b⟩, (En_eq ..).symm⟩
  have lb : ∀ x ∈ S, L ≤ x := by
    rintro _ ⟨α,β,a,b,rfl⟩
    --> α β : Fin 15 → Space → ℝ;  a : AreOrbitals α;  b : AreOrbitals β  ⊢ L ≤ hartreeFock nuclei α β
    exact (h (fun i => .mk _ (nice_cs (a.1 i).1 (a.1 i).2)) (fun i => .mk _ (nice_cs (b.1 i).1 (b.1 i).2)) (orthonormal_iff_ite.2 a.2) (orthonormal_iff_ite.2 b.2)).trans (En_eq ..).ge
  exact ⟨le_csInf ⟨_,m⟩ lb, not_le.2 ((csInf_le ⟨L,lb⟩ m).trans_lt l)⟩

def TV (V : Submodule ℝ O) : Submodule ℝ K := .span ℝ ((fun v => tn v v) '' V)
lemma TV_mem {V : Submodule ℝ O} {v} (h : v ∈ V) : tn v v ∈ TV V := Submodule.subset_span ⟨v,h,rfl⟩
lemma TV_mono {V W} (h : V ≤ W) : TV V ≤ TV W := Submodule.span_mono (Set.image_mono h)
def ge (a b s : ℝ) : K := Gw s (tn (Ga a 0) (Ga b 0))
lemma ge_ap {a b s} (h : 0 < a) (k : 0 < b) (l : 0 ≤ s) (x) : ge a b s x = ga s 0 (x.1-x.2) * (ga a 0 x.1 * ga b 0 x.2) := by simp [ge, Gw_ap l, Ga_ap, h, k]
lemma sw_Gw (s f) : sw (Gw s f) = Gw s (sw f) := by ext x; /-> x : E × E  ⊢ (sw ((Gw s) f)) x = ((Gw s) (sw f)) x -/ simp [Gw, ga, norm_sub_rev x.1]
lemma sw_ge (a b s) : sw (ge a b s) = ge b a s := by simp [ge, sw_Gw]
lemma ge_clo {a b s} (h : 0 < a) (k : 0 < b) (l : 0 ≤ s) : ge a b s + ge b a s ∈ Clo (TV ⊤) := by
  let S : Submodule ℝ K := (TV ⊤).comap (LinearMap.id + sw)
  have m1 (v : E) : Mult fun x : E × E => ⟪v,x.1⟫ := Mult.lin (innerSL ℝ v ∘L .fst ℝ E E)
  have m2 (v : E) : Mult fun x : E × E => ⟪v,x.2⟫ := Mult.lin (innerSL ℝ v ∘L .snd ℝ E E)
  have P (n : ℕ) : ∀ f g : O, ∃ t ∈ S, ∀ x, t x = (2*s*⟪x.1,x.2⟫)^n * (f x.1 * g x.2) := by
    induction n with
    | zero =>
      --> ⊢ ∀ (f g : O), ∃ t ∈ S, ∀ (x : E × E), t x = (2 * s * ⟪x.1, x.2⟫) ^ 0 * (f x.1 * g x.2)
      refine fun f g => ⟨tn f g, ?_, by simp⟩
      --> f g : O  ⊢ (tn f) g ∈ S
      change tn f g + sw (tn f g) ∈ TV ⊤
      rw [show tn f g + sw (tn f g) = tn (f+g) (f+g) - tn f f - tn g g by simp; /-> ⊢ (tn f) g + (tn g) f = (tn f) f + (tn f) g + ((tn g) f + (tn g) g) - (tn f) f - (tn g) g -/ abel]
      --> ⊢ (tn (f + g)) (f + g) - (tn f) f - (tn g) g ∈ TV ⊤
      exact sub_mem (sub_mem (TV_mem trivial) (TV_mem trivial)) (TV_mem trivial)
    | succ n ih =>
      --> ih : ∀ (f g : O), ∃ t ∈ S, ∀ (x : E × E), t x = (2 * s * ⟪x.1, x.2⟫) ^ n * (f x.1 * g x.2)
      --> ⊢ ∀ (f g : O), ∃ t ∈ S, ∀ (x : E × E), t x = (2 * s * ⟪x.1, x.2⟫) ^ (n + 1) * (f x.1 * g x.2)
      intro f g
      --> f g : O
      choose t a b using fun k => ih (Mu _ (mco k) f) (Mu _ (mco k) g)
      --> h : 0 < a✝;  k : 0 < b✝;  t : Fin 3 → K;  a : ∀ (k : Fin 3), t k ∈ S
      --> b : ∀ (k : Fin 3) (x : E × E), (t k) x = (2 * s * ⟪x.1, x.2⟫) ^ n * (((Mu (fun x => x.ofLp k) ⋯) f) x.1 * ((Mu (fun x => x.ofLp k) ⋯) g) x.2)
      refine ⟨(2*s) • ∑ k, t k, S.smul_mem _ (sum_mem fun k _ => a k), fun x => ?_⟩
      --> x : E × E  ⊢ ((2 * s) • ∑ k, t k) x = (2 * s * ⟪x.1, x.2⟫) ^ (n + 1) * (f x.1 * g x.2)
      simp only [smul_ap, sum_ap, b, Mu_ap, pow_succ]; generalize (2*s*⟪x.1,x.2⟫)^n = z
      --> z : ℝ
      --> ⊢ 2 * s * ∑ i, z * (x.1.ofLp i * f x.1 * (x.2.ofLp i * g x.2)) = z * (2 * s * ⟪x.1, x.2⟫) * (f x.1 * g x.2)
      simp [PiLp.inner_apply, Fin.sum_univ_three]; /-> ⊢ 2 * s * (z * (x.1.ofLp 0 * f x.1 * (x.2.ofLp 0 * g x.2)) + z * (x.1.ofLp 1 * f x.1 * (x.2.ofLp 1 * g x.2)) + z * (x.1.ofLp 2 * f x.1 * (x.2.ofLp 2 * g x.2))) = z * (2 * s * (x.2.ofLp 0 * x.1.ofLp 0 + x.2.ofLp 1 * x.1.ofLp 1 + x.2.ofLp 2 * x.1.ofLp 2)) * (f x.1 * g x.2) -/ ring
  choose t t1 t2 using fun n => P n (Ga (a+s) 0) (Ga (b+s) 0)
  --> t : ℕ → K;  t1 : ∀ (n : ℕ), t n ∈ S
  --> t2 : ∀ (n : ℕ) (x : E × E), (t n) x = (2 * s * ⟪x.1, x.2⟫) ^ n * ((Ga (a + s) 0) x.1 * (Ga (b + s) 0) x.2)
  let e (n : ℕ) (x : ℝ) := ∑ i ∈ range n, x^i/i.factorial
  let G (x : E × E) := ga (a+s) 0 x.1 * ga (b+s) 0 x.2
  obtain ⟨u,u1,u2⟩ : ∃ u : ℕ → K, (∀ n, u n ∈ S) ∧ ∀ n x, u n x = e n (2*s*⟪x.1,x.2⟫) * G x :=
    ⟨fun n => ∑ i ∈ range n, (i.factorial:ℝ)⁻¹ • t i, fun n => sum_mem fun i _ => S.smul_mem _ (t1 i), fun n x => by
      --> n : ℕ;  x : E × E
      --> ⊢ ((fun n => ∑ i ∈ range n, (↑i.factorial)⁻¹ • t i) n) x = e n (2 * s * ⟪x.1, x.2⟫) * G x
      simp only [sum_ap, e, sum_mul, smul_ap, t2, G]; rw [Ga_ap (by positivity), Ga_ap (by positivity)]; /-> ⊢ ∑ i ∈ range n, (↑i.factorial)⁻¹ * ((2 * s * ⟪x.1, x.2⟫) ^ i * (ga (a + s) 0 x.1 * ga (b + s) 0 x.2)) = ∑ i ∈ range n, (2 * s * ⟪x.1, x.2⟫) ^ i / ↑i.factorial * (ga (a + s) 0 x.1 * ga (b + s) 0 x.2) -/ exact sum_congr rfl fun _ _ => by ring⟩
  have g2 (x) : ge a b s x = exp (2*s*⟪x.1,x.2⟫) * G x := by
    simp only [ge_ap h k l, G, ga, ← exp_add, sub_zero, norm_sub_sq_real]; congr 1; /-> ⊢ -s * (‖x.1‖ ^ 2 - 2 * ⟪x.1, x.2⟫ + ‖x.2‖ ^ 2) + (-a * ‖x.1‖ ^ 2 + -b * ‖x.2‖ ^ 2) = 2 * s * ⟪x.1, x.2⟫ + (-(a + s) * ‖x.1‖ ^ 2 + -(b + s) * ‖x.2‖ ^ 2) -/ ring
  have L {m} (hm : Mult m) : Tendsto (fun n => Mu m hm (u n)) atTop (𝓝 (Mu m hm (ge a b s))) := by
    refine dct (Mu m hm (tn (Ga a 0) (Ga b 0))) (fun n x => ?_) fun x => ?_
    --> n : ℕ;  x : E × E  ⊢ |((Mu m hm) (u n)) x| ≤ |((Mu m hm) ((tn (Ga a 0)) (Ga b 0))) x|
    · simp only [Mu_ap, abs_mul (m x)]; refine mul_le_mul_of_nonneg_left ?_ (abs_nonneg _)
      --> ⊢ |(u n) x| ≤ |((tn (Ga a 0)) (Ga b 0)) x|
      have this (y) : |e n y| ≤ exp |y| := (abs_sum_le_sum_abs ..).trans (by simpa [abs_div] using sum_le_exp_of_nonneg (abs_nonneg y) n)
      rw [u2, abs_mul]; refine (mul_le_mul_of_nonneg_right (this _) (abs_nonneg _)).trans ?_
      --> ⊢ rexp |2 * s * ⟪x.1, x.2⟫| * |G x| ≤ |((tn (Ga a 0)) (Ga b 0)) x|
      simp only [tn_ap, Ga_ap h, Ga_ap k, G, ga, ← exp_add, abs_exp, exp_le_exp, sub_zero]
      --> ⊢ |2 * s * ⟪x.1, x.2⟫| + (-(a + s) * ‖x.1‖ ^ 2 + -(b + s) * ‖x.2‖ ^ 2) ≤ -a * ‖x.1‖ ^ 2 + -b * ‖x.2‖ ^ 2
      rw [abs_mul, abs_of_nonneg (by positivity : 0 ≤ 2*s)]
      --> ⊢ 2 * s * |⟪x.1, x.2⟫| + (-(a + s) * ‖x.1‖ ^ 2 + -(b + s) * ‖x.2‖ ^ 2) ≤ -a * ‖x.1‖ ^ 2 + -b * ‖x.2‖ ^ 2
      nlinarith [mul_le_mul_of_nonneg_left (abs_real_inner_le_norm x.1 x.2) l, mul_nonneg l (sq_nonneg (‖x.1‖-‖x.2‖))]
    --> x : E × E  ⊢ Tendsto (fun x_1 => ((Mu m hm) (u x_1)) x) atTop (𝓝 (((Mu m hm) (ge a b s)) x))
    · simp only [Mu_ap, u2, g2, exp_eq_exp_ℝ]; /-> ⊢ Tendsto (fun x_1 => m x * (e x_1 (2 * s * ⟪x.1, x.2⟫) * G x)) atTop (𝓝 (m x * (NormedSpace.exp (2 * s * ⟪x.1, x.2⟫) * G x))) -/ exact ((NormedSpace.expSeries_div_hasSum_exp _).tendsto_sum_nat.mul_const _).const_mul _
  have de (n x) : HasDerivAt (e (n+1)) (e n x) x := by
    refine (HasDerivAt.fun_sum fun i _ => (hasDerivAt_pow i x).div_const _).congr_deriv ?_
    --> ⊢ ∑ i ∈ range (n + 1), ↑i * x ^ (i - 1) / ↑i.factorial = e n x
    rw [sum_range_succ']; simp [e, Nat.factorial_succ]; /-> ⊢ ∑ x_1 ∈ range n, (↑x_1 + 1) * x ^ x_1 / ((↑x_1 + 1) * ↑x_1.factorial) = ∑ i ∈ range n, x ^ i / ↑i.factorial -/ exact sum_congr rfl fun _ _ => by field_simp
  have c : Cv (fun n => u (n+1)) (ge a b s) := by
    refine ⟨?_, fun v => ?_⟩
    --> ⊢ Tendsto (fun n => u (n + 1)) atTop (𝓝 (ge a b s))
    · have o (f : K) : Mu _ (Mult.const 1) f = f := by ext; /-> x✝ : E × E  ⊢ ((Mu (fun x => 1) ⋯) f) x✝ = f x✝ -/ simp
      --> o : ∀ (f : K), (Mu (fun x => 1) ⋯) f = f
      have := L (.const 1); simp only [o] at this; /-> this : Tendsto (fun n => u n) atTop (𝓝 (ge a b s)) -/ exact this.comp (tendsto_add_atTop_nat 1)
    --> v : E × E  ⊢ Tendsto (fun n => (D v) ((fun n => u (n + 1)) n)) atTop (𝓝 ((D v) (ge a b s)))
    have p := (Mult.const (2*s)).mul ((m1 v.2).add (m2 v.1))
    --> p : Mult fun x => 2 * s * (⟪v.2, x.1⟫ + ⟪v.1, x.2⟫)
    have q := ((Mult.const (-2*(a+s))).mul (m1 v.1)).add ((Mult.const (-2*(b+s))).mul (m2 v.2))
    --> q : Mult fun x => -2 * (a + s) * ⟪v.1, x.1⟫ + -2 * (b + s) * ⟪v.2, x.2⟫
    have A (f f' : K) (e e' : ℝ → ℝ) (d : ∀ x, HasDerivAt e (e' x) x) (h : ∀ x, f x = e (2*s*⟪x.1,x.2⟫) * G x) (k : ∀ x, f' x = e' (2*s*⟪x.1,x.2⟫) * G x) : D v f = Mu _ p f' + Mu _ q f := by
      ext x
      --> x : E × E  ⊢ ((D v) f) x = (… + …) x
      have z (x v : E) := ((hasDerivAt_id' (0:ℝ)).smul_const v).const_add x
      --> z : ∀ (x v : E), HasDerivAt (fun x_1 => x + x_1 • v) (1 • v) 0
      refine D_eq (((d _).comp 0 (((z x.1 v.1).inner ℝ (z x.2 v.2)).const_mul (2*s))).mul ((ga_l (a+s) 0 x.1 v.1).mul (ga_l (b+s) 0 x.2 v.2))) (fun t => h _) ?_
      simp [h, k, G, real_inner_comm x.1 v.2, real_inner_comm x.1 v.1, real_inner_comm x.2 v.2]; ring
    --> A : ∀ (f f' : K) (e e' : ℝ → ℝ), (∀ (x : ℝ), HasDerivAt e (e' x) x) → (∀ (x : E × E), f x = e (2 * s * ⟪x.1, x.2⟫) * G x) → (∀ (x : E × E), f' x = e' (2 * s * ⟪x.1, x.2⟫) * G x) → (D v) f = (Mu (fun x => 2 * s * (⟪v.2, x.1⟫ + ⟪v.1, x.2⟫)) p) f' + (Mu (fun x => -2 * (a + s) * ⟪v.1, x.1⟫ + -2 * (b + s) * ⟪v.2, x.2⟫) q) f
    rw [A _ _ _ _ hasDerivAt_exp g2 g2]
    --> ⊢ Tendsto … atTop (𝓝 ((Mu (fun x => 2 * s * (⟪v.2, x.1⟫ + ⟪v.1, x.2⟫)) p) (ge a b s) + (Mu (fun x => -2 * (a + s) * ⟪v.1, x.1⟫ + -2 * (b + s) * ⟪v.2, x.2⟫) q) (ge a b s)))
    exact ((L p).add ((L q).comp (tendsto_add_atTop_nat 1))).congr fun n => (A _ _ _ _ (de n) (u2 _) (u2 _)).symm
  rw [← sw_ge a b]; /-> ⊢ ge a b s + sw (ge a b s) ∈ Clo (TV ⊤) -/ exact ⟨_, fun n => u1 (n+1), c.add c.sw⟩

lemma spec (V : Submodule ℝ O) [FiniteDimensional ℝ V] {d} (h : d ∈ TV V) : ∃ (n : ℕ) (e : Fin n → O) (l : Fin n → ℝ), Orthonormal ℝ e ∧ (∀ i, e i ∈ V) ∧ d = ∑ i, l i • tn (e i) (e i) := by
  have ⟨A,s,a⟩ : ∃ A : V →ₗ[ℝ] V, A.IsSymmetric ∧ ∀ e : OrthonormalBasis (Fin (Module.finrank ℝ V)) ℝ V, d = ∑ i, tn (A (e i)) (e i) := by
    induction h using Submodule.span_induction with
    | mem x h =>
      --> x : K;  h : x ∈ (fun v => (tn v) v) '' ↑V
      --> ⊢ ∃ A, A.IsSymmetric ∧ ∀ (e : …), x = ∑ i, (tn ↑(A (e i))) ↑(e i)
      obtain ⟨v,h,rfl⟩ := h
      --> v : O;  h : v ∈ ↑V
      --> ⊢ ∃ A, A.IsSymmetric ∧ ∀ (e : …), (fun v => (tn v) v) v = ∑ i, (tn ↑(A (e i))) ↑(e i)
      lift v to V using h
      --> v : ↥V  ⊢ ∃ A, A.IsSymmetric ∧ ∀ (e : …), (fun v => (tn v) v) ↑v = ∑ i, (tn ↑(A (e i))) ↑(e i)
      refine ⟨(innerₗ V v).smulRight v, fun x y => by simp [inner_smul_left, inner_smul_right, real_inner_comm, mul_comm], fun e => ?_⟩
      --> e : OrthonormalBasis (Fin (Module.finrank ℝ ↥V)) ℝ ↥V
      --> ⊢ (fun v => (tn v) v) ↑v = ∑ i, (tn ↑((((innerₗ ↥V) v).smulRight v) (e i))) ↑(e i)
      have := congrArg (fun w : V => tn v w) (e.sum_repr' v).symm
      --> this : (tn ↑v) ↑v = (tn ↑v) ↑(∑ i, ⟪e i, v⟫ • e i)
      simpa [real_inner_comm] using this
    --> ⊢ ∃ A, A.IsSymmetric ∧ ∀ (e : …), 0 = ∑ i, (tn ↑(A (e i))) ↑(e i)
    | zero => exact ⟨0, .zero, by simp⟩
    --> x y : K;  hx✝ : x ∈ Submodule.span ℝ ((fun v => (tn v) v) '' ↑V)
    --> hy✝ : y ∈ Submodule.span ℝ ((fun v => (tn v) v) '' ↑V)
    --> a : ∃ A, A.IsSymmetric ∧ ∀ (e : OrthonormalBasis (Fin (Module.finrank ℝ ↥V)) ℝ ↥V), x = ∑ i, (tn ↑(A (e i))) ↑(e i)
    --> b : ∃ A, A.IsSymmetric ∧ ∀ (e : OrthonormalBasis (Fin (Module.finrank ℝ ↥V)) ℝ ↥V), y = ∑ i, (tn ↑(A (e i))) ↑(e i)
    --> ⊢ ∃ A, A.IsSymmetric ∧ ∀ (e : …), x + y = ∑ i, (tn ↑(A (e i))) ↑(e i)
    | add x y _ _ a b => obtain ⟨A,s,a⟩ := a; obtain ⟨B,t,b⟩ := b; /-> A : ↥V →ₗ[ℝ] ↥V;  s : A.IsSymmetric;  a : ∀ (e : OrthonormalBasis (Fin (Module.finrank ℝ ↥V)) ℝ ↥V), x = ∑ i, (tn ↑(A (e i))) ↑(e i);  B : ↥V →ₗ[ℝ] ↥V;  t : B.IsSymmetric;  b : ∀ (e : OrthonormalBasis (Fin (Module.finrank ℝ ↥V)) ℝ ↥V), y = ∑ i, (tn ↑(B (e i))) ↑(e i) -/ exact ⟨A+B, s.add t, fun e => by simp [sum_add_distrib, ← a, ← b]⟩
    --> c : ℝ;  x : K;  hx✝ : x ∈ Submodule.span ℝ ((fun v => (tn v) v) '' ↑V)
    --> a : ∃ A, A.IsSymmetric ∧ ∀ (e : OrthonormalBasis (Fin (Module.finrank ℝ ↥V)) ℝ ↥V), x = ∑ i, (tn ↑(A (e i))) ↑(e i)
    --> ⊢ ∃ A, A.IsSymmetric ∧ ∀ (e : …), c • x = ∑ i, (tn ↑(A (e i))) ↑(e i)
    | smul c x _ a => obtain ⟨A,s,a⟩ := a; /-> A : ↥V →ₗ[ℝ] ↥V;  s : A.IsSymmetric;  a : ∀ (e : OrthonormalBasis (Fin (Module.finrank ℝ ↥V)) ℝ ↥V), x = ∑ i, (tn ↑(A (e i))) ↑(e i) -/ exact ⟨c • A, s.smul (by simp), fun e => by simp [← smul_sum, ← a]⟩
  exact ⟨_, _, s.eigenvalues rfl, (s.eigenvectorBasis rfl).orthonormal.comp_linearIsometry V.subtypeₗᵢ, fun i => Subtype.prop _, by simpa using a (s.eigenvectorBasis rfl)⟩
lemma TV_fg {f} (h : f ∈ TV ⊤) : ∃ V : Submodule ℝ O, V.FG ∧ f ∈ TV V := by
  induction h using Submodule.span_induction with
  --> x : K;  h : x ∈ (fun v => (tn v) v) '' ↑⊤  ⊢ ∃ V, V.FG ∧ x ∈ TV V
  | mem x h => obtain ⟨v,_,rfl⟩ := h; /-> v : O;  left✝ : v ∈ ↑⊤  ⊢ ∃ V, V.FG ∧ (fun v => (tn v) v) v ∈ TV V -/ exact ⟨_, Submodule.fg_span_singleton v, TV_mem (Submodule.mem_span_singleton_self v)⟩
  --> ⊢ ∃ V, V.FG ∧ 0 ∈ TV V
  | zero => exact ⟨⊥, Submodule.fg_bot, zero_mem _⟩
  --> x y : K;  hx✝ : x ∈ Submodule.span ℝ ((fun v => (tn v) v) '' ↑⊤)
  --> hy✝ : y ∈ Submodule.span ℝ ((fun v => (tn v) v) '' ↑⊤);  a : ∃ V, V.FG ∧ x ∈ TV V
  --> b : ∃ V, V.FG ∧ y ∈ TV V  ⊢ ∃ V, V.FG ∧ x + y ∈ TV V
  | add x y _ _ a b => obtain ⟨A,s,a⟩ := a; obtain ⟨B,t,b⟩ := b; /-> A : Submodule ℝ O;  s : A.FG;  a : x ∈ TV A;  B : Submodule ℝ O;  t : B.FG;  b : y ∈ TV B -/ exact ⟨_, s.sup t, add_mem (TV_mono le_sup_left a) (TV_mono le_sup_right b)⟩
  --> c : ℝ;  x : K;  hx✝ : x ∈ Submodule.span ℝ ((fun v => (tn v) v) '' ↑⊤);  a : ∃ V, V.FG ∧ x ∈ TV V
  --> ⊢ ∃ V, V.FG ∧ c • x ∈ TV V
  | smul c x _ a => obtain ⟨A,s,a⟩ := a; /-> A : Submodule ℝ O;  s : A.FG;  a : x ∈ TV A -/ exact ⟨A,s,Submodule.smul_mem _ _ a⟩
lemma bsum {V ι κ} [AddCommGroup V] [Module ℝ V] (Q : V →ₗ[ℝ] V →ₗ[ℝ] ℝ) (s : Finset ι) (t : Finset κ) (a : ι → ℝ) (b : κ → ℝ) (u : ι → V) (v : κ → V) :
    Q (∑ i ∈ s, a i • u i) (∑ j ∈ t, b j • v j) = ∑ i ∈ s, a i * ∑ j ∈ t, b j * Q (u i) (v j) := by
  simp only [LinearMap.map_sum₂, LinearMap.map_smul₂]; simp
lemma isum {V ι κ} [NormedAddCommGroup V] [InnerProductSpace ℝ V] (s : Finset ι) (t : Finset κ) (a : ι → ℝ) (b : κ → ℝ) (u : ι → V) (v : κ → V) :
    ⟪∑ i ∈ s, a i • u i, ∑ j ∈ t, b j • v j⟫ = ∑ i ∈ s, a i * ∑ j ∈ t, b j * ⟪u i, v j⟫ := bsum (innerₗ V) ..
lemma on_sum {n} {e : Fin n → O} (h : Orthonormal ℝ e) (l : Fin n → ℝ) : ⟪∑ i, l i • tn (e i) (e i), ∑ i, l i • tn (e i) (e i)⟫ = ∑ i, l i * l i := by
  rw [isum]; /-> ⊢ ∑ i, l i * ∑ j, l j * ⟪(tn (e i)) (e i), (tn (e j)) (e j)⟫ = ∑ i, l i * l i -/ simp [ip_tn, orthonormal_iff_ite.1 h]
def PD (d : K) := ⟪d,d⟫ = 1 ∧ ∃ (n : ℕ) (e : Fin n → O) (l : Fin n → ℝ), Orthonormal ℝ e ∧ (∀ i, 0 ≤ l i) ∧ d = ∑ i, l i • tn (e i) (e i)
lemma qcont {V : Type} [NormedAddCommGroup V] [NormedSpace ℝ V] [FiniteDimensional ℝ V] (Q : V →ₗ[ℝ] V →ₗ[ℝ] ℝ) : Continuous fun x => Q x x :=
  ((LinearMap.toContinuousLinearMap.toLinearMap ∘ₗ Q : V →ₗ[ℝ] V →L[ℝ] ℝ).continuous_of_finiteDimensional).clm_apply continuous_id
lemma qsub {V : Type} [NormedAddCommGroup V] [NormedSpace ℝ V] (Q : V →ₗ[ℝ] V →ₗ[ℝ] ℝ) (S : Submodule ℝ V) [FiniteDimensional ℝ S] : Continuous fun x : S => Q x x := by
  have := qcont (Q.compl₁₂ S.subtype S.subtype); /-> this : Continuous fun x => ((Q.compl₁₂ S.subtype S.subtype) x) x -/ exact this
lemma ground (Q : K →ₗ[ℝ] K →ₗ[ℝ] ℝ) (s : ∀ x y, Q x y = Q y x) (o : ∀ u v, ⟪u,v⟫ = 0 → Q (tn u u) (tn v v) ≤ 0) (V : Submodule ℝ O) (fg : V.FG) {f} (hf : f ∈ TV V) (ng : Q f f < 0) :
    ∃ d, PD d ∧ Q d d < 0 ∧ ∀ g ∈ TV V, Q g d = Q d d * ⟪g,d⟫ := by
  have : FiniteDimensional ℝ V := Module.Finite.iff_fg.2 fg
  have : FiniteDimensional ℝ (Submodule.map₂ tn V V) := Module.Finite.iff_fg.2 (fg.map₂ tn fg)
  have : FiniteDimensional ℝ (TV V) := Submodule.finiteDimensional_of_le (S₂ := Submodule.map₂ tn V V) (Submodule.span_le.2 (by rintro _ ⟨v,h,rfl⟩; /-> v : O;  h : v ∈ ↑V  ⊢ (fun v => (tn v) v) v ∈ ↑(Submodule.map₂ tn V V) -/ exact Submodule.apply_mem_map₂ _ h h))
  have c : Continuous fun x : TV V => Q x x := qsub (V := K) Q (TV V)
  have u (g) (h : g ∈ TV V) (z : g ≠ 0) : (⟨‖g‖⁻¹ • g, Submodule.smul_mem _ _ h⟩ : TV V) ∈ Metric.sphere 0 1 := by simp [norm_smul, z]
  --> u : ∀ (g : K) (h : g ∈ TV V), g ≠ 0 → ⟨‖g‖⁻¹ • g, ⋯⟩ ∈ Metric.sphere 0 1
  obtain ⟨⟨x,hx⟩,x1,mn⟩ := (isCompact_sphere (0 : TV V) 1).exists_isMinOn ⟨_, u f hf (by rintro rfl; simp at ng)⟩ c.continuousOn
  --> x : K;  hx : x ∈ TV V;  x1 : ⟨x, hx⟩ ∈ Metric.sphere 0 1
  --> mn : IsMinOn (fun x => (Q ↑x) ↑x) (Metric.sphere 0 1) ⟨x, hx⟩
  have x1 : ⟪x,x⟫ = 1 := by simp [show ‖x‖ = 1 by simpa using x1]
  have m (g) (h : g ∈ TV V) : Q x x * ⟪g,g⟫ ≤ Q g g := by
    by_cases z : g = 0; /-> z : g = 0 -/ · simp [z]
    --> z : ¬g = 0
    have : Q x x ≤ Q (‖g‖⁻¹ • g) (‖g‖⁻¹ • g) := mn (u g h z)
    rw [real_inner_self_eq_norm_sq, ← le_div_iff₀ (by positivity)]; refine this.trans (le_of_eq ?_); simp; /-> ⊢ ‖g‖⁻¹ * (‖g‖⁻¹ * (Q g) g) = (Q g) g / ‖g‖ ^ 2 -/ ring
  obtain ⟨n,e,l,on,eV,xe⟩ := spec V hx
  --> n : ℕ;  e : Fin n → O;  l : Fin n → ℝ;  on : Orthonormal ℝ e;  eV : ∀ (i : Fin n), e i ∈ V
  --> xe : x = ∑ i, l i • (tn (e i)) (e i)
  obtain ⟨d,de⟩ : ∃ d, d = ∑ i, |l i| • tn (e i) (e i) := ⟨_,rfl⟩
  have dV : d ∈ TV V := de ▸ sum_mem fun i _ => Submodule.smul_mem _ _ (TV_mem (eV i))
  have d1 : ⟪d,d⟫ = 1 := by rw [← x1, de, xe, on_sum on, on_sum on]; /-> ⊢ ∑ i, |l i| * |l i| = ∑ i, l i * l i -/ simp
  have q : Q d d = Q x x := by
    refine le_antisymm ?_ (by simpa only [d1, mul_one] using m d dV)
    --> ⊢ (Q d) d ≤ (Q x) x
    rw [de, xe, bsum, bsum]; simp only [mul_sum, ← mul_assoc]
    --> ⊢ ∑ x, ∑ x_1, |l x| * |l x_1| * (Q ((tn (e x)) (e x))) ((tn (e x_1)) (e x_1)) ≤ ∑ x, ∑ x_1, l x * l x_1 * (Q ((tn (e x)) (e x))) ((tn (e x_1)) (e x_1))
    refine sum_le_sum fun i _ => sum_le_sum fun j _ => ?_
    --> i : Fin n;  x✝¹ : i ∈ univ;  j : Fin n;  x✝ : j ∈ univ
    --> ⊢ |l i| * |l j| * (Q ((tn (e i)) (e i))) ((tn (e j)) (e j)) ≤ l i * l j * (Q ((tn (e i)) (e i))) ((tn (e j)) (e j))
    by_cases h : i = j; /-> h : i = j -/ · simp [h]
    --> h : ¬i = j
    exact mul_le_mul_of_nonpos_right (abs_mul (l i) _ ▸ le_abs_self _) (o _ _ (on.2 h))
  refine ⟨d, ⟨d1,n,e,_,on,fun _ => abs_nonneg _,de⟩, by rw [q]; nlinarith [m f hf, real_inner_self_nonneg (x := f)], fun g h => ?_⟩
  --> g : K;  h : g ∈ TV V
  have := discrim_le_zero (a := Q g g - Q d d*⟪g,g⟫) (b := 2*(Q g d - Q d d*⟪g,d⟫)) (c := 0) fun t => by
    --> t : ℝ  ⊢ 0 ≤ ((Q g) g - (Q d) d * ⟪g, g⟫) * (t * t) + 2 * ((Q g) d - (Q d) d * ⟪g, d⟫) * t + 0
    have := m (t • g + d) (add_mem (Submodule.smul_mem _ _ h) dV)
    --> this : (Q x) x * ⟪t • g + d, t • g + d⟫ ≤ (Q (t • g + d)) (t • g + d)
    simp only [← q, map_add, map_smul, LinearMap.add_apply, LinearMap.smul_apply, smul_eq_mul, s d g, inner_add_left, inner_add_right, real_inner_smul_left, real_inner_smul_right, d1, real_inner_comm g d] at this; /-> this : (Q d) d * (t * (t * ⟪g, g⟫) + t * ⟪g, d⟫ + (t * ⟪g, d⟫ + 1)) ≤ t * (t * (Q g) g + (Q g) d) + (t * (Q g) d + (Q d) d) -/ linarith
  --> this : discrim ((Q g) g - (Q d) d * ⟪g, g⟫) (2 * ((Q g) d - (Q d) d * ⟪g, d⟫)) 0 ≤ 0
  simpa [discrim, sub_eq_zero] using this
lemma perron (Q : K →ₗ[ℝ] K →ₗ[ℝ] ℝ) (s : ∀ x y, Q x y = Q y x) (o : ∀ u v, ⟪u,v⟫ = 0 → Q (tn u u) (tn v v) ≤ 0)
    (C : ℝ) (lb : ∀ x, 0 ≤ Q x x + C*⟪x,x⟫) (ct : ∀ u f, Cv u f → Tendsto (fun n => Q (u n) (u n)) atTop (𝓝 (Q f f)))
    {c} (hc : c ∈ Clo (TV ⊤)) {γ} (hγ : 0 < γ) (H : ∀ d, PD d → Q d d < 0 → γ ≤ Q c d - Q d d * ⟪c,d⟫) : ∀ f ∈ Clo (TV ⊤), 0 ≤ Q f f := by
  suffices ∀ f ∈ TV ⊤, 0 ≤ Q f f from fun f ⟨u,a,b⟩ => ge_of_tendsto' (ct u f b) fun n => this _ (a n)
  --> ⊢ ∀ f ∈ TV ⊤, 0 ≤ (Q f) f
  intro f hf; by_contra! ng
  --> f : K;  hf : f ∈ TV ⊤;  ng : (Q f) f < 0  ⊢ False
  obtain ⟨u,a,b⟩ := hc
  --> u : ℕ → N (E × E);  a : ∀ (n : ℕ), u n ∈ TV ⊤;  b : Cv u c
  have k := (Cv.const c).sub b
  --> k : Cv (fun n => c - u n) (c - c)
  obtain ⟨n,hn⟩ := (((((ct _ _ k).add ((k.1.inner (𝕜 := ℝ) k.1).const_mul C)).mul_const C).sqrt.add (k.1.norm.const_mul C)).eventually_lt_const (u := γ) (by simpa)).exists
  --> n : ℕ;  hn : √(((Q (c - u n)) (c - u n) + C * ⟪c - u n, c - u n⟫) * C) + C * ‖c - u n‖ < γ
  obtain ⟨A,s1,a⟩ := TV_fg (a n); obtain ⟨B,t,b⟩ := TV_fg hf
  --> A : Submodule ℝ O;  s1 : A.FG;  a : u n ∈ TV A;  B : Submodule ℝ O;  t : B.FG;  b : f ∈ TV B
  obtain ⟨d,p,q,e⟩ := ground Q s o _ (s1.sup t) (TV_mono le_sup_right b) ng
  --> d : K;  p : PD d;  q : (Q d) d < 0;  e : ∀ g ∈ TV (A ⊔ B), (Q g) d = (Q d) d * ⟪g, d⟫
  have e := e _ (TV_mono le_sup_left a)
  --> e : (Q (u n)) d = (Q d) d * ⟪u n, d⟫
  have h := (le_abs_self _).trans (bcs (Q + C • innerₗ K) (fun x y => by simp [s x y, real_inner_comm]) lb (c-u n) d)
  --> h : ((Q + C • innerₗ K) (c - u n)) d ≤ √(((Q + C • innerₗ K) (c - u n)) (c - u n) * ((Q + C • innerₗ K) d) d)
  change Q _ _ + C*⟪c-u n,d⟫ ≤ √((Q _ _ + C*⟪c-u n,c-u n⟫)*(Q d d + C*⟪d,d⟫)) at h
  --> h : (Q (c - u n)) d + C * ⟪c - u n, d⟫ ≤ √(((Q (c - u n)) (c - u n) + C * ⟪c - u n, c - u n⟫) * ((Q d) d + C * ⟪d, d⟫))
  have l := lb d
  --> l : 0 ≤ (Q d) d + C * ⟪d, d⟫
  rw [p.1] at h l
  --> h : (Q (c - u n)) d + C * ⟪c - u n, d⟫ ≤ √(((Q (c - u n)) (c - u n) + C * ⟪c - u n, c - u n⟫) * ((Q d) d + C * 1))
  --> l : 0 ≤ (Q d) d + C * 1
  have h := h.trans (sqrt_le_sqrt (mul_le_mul_of_nonneg_left (show _ ≤ C by linarith) (lb _)))
  --> h : (Q (c - u n)) d + C * ⟪c - u n, d⟫ ≤ √(((Q (c - u n)) (c - u n) + C * ⟪c - u n, c - u n⟫) * C)
  have z := (abs_le.1 (abs_real_inner_le_norm (c-u n) d)).1
  --> z : -(‖c - u n‖ * ‖d‖) ≤ ⟪c - u n, d⟫
  rw [norm_eq_sqrt_real_inner d, p.1, sqrt_one] at z
  --> z : -(‖c - u n‖ * 1) ≤ ⟪c - u n, d⟫
  rw [LinearMap.map_sub₂ Q c (u n) d, inner_sub_left c (u n) d] at h; rw [inner_sub_left] at z
  --> h : (Q c) d - (Q (u n)) d + C * (⟪c, d⟫ - ⟪u n, d⟫) ≤ √(((Q (c - u n)) (c - u n) + C * ⟪c - u n, c - u n⟫) * C)
  --> z : -(‖c - u n‖ * 1) ≤ ⟪c, d⟫ - ⟪u n, d⟫
  nlinarith [H d p q, mul_le_mul_of_nonneg_left z l, mul_nonneg (neg_nonneg.2 q.le) (norm_nonneg (c-u n))]
end HF
namespace HF
section
variable {X Y : Type} [TopologicalSpace X] [MeasurableSpace X] [BorelSpace X] [SecondCountableTopology X] [TopologicalSpace Y] [MeasurableSpace Y] [BorelSpace Y] [SecondCountableTopology Y]
def BC (f : X → ℝ) := Continuous f ∧ ∃ C, ∀ x, |f x| ≤ C
variable {f g : X → ℝ} (μ : Measure X) [IsProbabilityMeasure μ] (ν : Measure Y) [IsProbabilityMeasure ν]
lemma BC.int (h : BC f) : Integrable f μ := let ⟨c,C,b⟩ := h; .of_bound c.aestronglyMeasurable C (.of_forall b)
lemma BC.sq (h : BC f) : BC fun x => f x^2 := let ⟨c,C,b⟩ := h; ⟨by fun_prop, C^2, fun x => by rw [abs_pow]; gcongr; exact b x⟩
lemma BC.sub (h : BC f) (k : BC g) : BC fun x => f x - g x := let ⟨c,C,b⟩ := h; let ⟨d,D,e⟩ := k; ⟨c.sub d, C+D, fun x => (abs_sub ..).trans (add_le_add (b x) (e x))⟩
lemma BC.add (h : BC f) (k : BC g) : BC fun x => f x + g x := let ⟨c,C,b⟩ := h; let ⟨d,D,e⟩ := k; ⟨c.add d, C+D, fun x => (abs_add_le ..).trans (add_le_add (b x) (e x))⟩
lemma BC.comp (h : BC f) (p : Y → X) (k : Continuous p := by fun_prop) : BC fun y => f (p y) := let ⟨c,C,b⟩ := h; ⟨c.comp k, C, fun _ => b _⟩
lemma BC.pi {f : X × Y → ℝ} (h : BC f) : BC fun x => ∫ y, f (x,y) ∂ν := …  -- left out, as it's much like another proof
lemma BC.var (h : BC f) (c) : ∫ x, (f x-c)^2 ∂μ = ∫ x, f x^2 ∂μ - (∫ x, f x ∂μ)^2 + (∫ x, f x ∂μ - c)^2 := by
  simp only [sub_sq]; rw [integral_add, integral_sub, integral_mul_const, integral_const_mul]; simp; /-> ⊢ ∫ (a : X), f a ^ 2 ∂μ - (2 * ∫ (a : X), f a ∂μ) * c + c ^ 2 = ∫ (x : X), f x ^ 2 ∂μ - (∫ (a : X), f a ∂μ) ^ 2 + ((∫ (a : X), f a ∂μ) ^ 2 - (2 * ∫ (a : X), f a ∂μ) * c + c ^ 2) -/ ring
  --> ⊢ Integrable (fun a => f a ^ 2) μ
  exacts [h.sq.int μ, ((h.int μ).const_mul _).mul_const _, (h.sq.int μ).sub (((h.int μ).const_mul _).mul_const _), integrable_const _]
def Pc (f g : X → ℝ) := ∫ x, f x^2 ∂μ ≤ (∫ x, f x ∂μ)^2 + ∫ x, g x ∂μ
lemma efron {f g h : X × Y → ℝ} (a : BC f) (b : BC g) (c : BC h) (p : ∀ y, Pc μ (fun x => f (x,y)) fun x => g (x,y)) (q : ∀ x, Pc ν (fun y => f (x,y)) fun y => h (x,y)) :
    Pc (μ.prod ν) f fun z => g z + h z := by
  have A := a.pi ν
  --> A : BC fun x => ∫ (y : Y), f (x, y) ∂ν
  have B : BC fun y => ∫ x, f (x,y) ∂μ := (a.comp Prod.swap).pi μ
  have C := (a.sub (B.comp (Prod.snd : X × Y → Y))).sq
  --> C : BC fun x => (f x - ∫ (x_1 : X), f (x_1, x.2) ∂μ) ^ 2
  have h1 := integral_mono ((a.sq.pi ν).int μ) ((A.sq.add (c.pi ν)).int μ) q
  --> h1 : ∫ (x : X), ∫ (y : Y), f (x, y) ^ 2 ∂ν ∂μ ≤ ∫ (x : X), (∫ (y : Y), f (x, y) ∂ν) ^ 2 + ∫ (y : Y), h (x, y) ∂ν ∂μ
  rw [integral_add (A.sq.int μ) ((c.pi ν).int μ), ← integral_prod _ (a.sq.int _), ← integral_prod _ (c.int _)] at h1
  --> h1 : ∫ (z : X × Y), f z ^ 2 ∂μ.prod ν ≤ ∫ (a : X), (∫ (y : Y), f (a, y) ∂ν) ^ 2 ∂μ + ∫ (z : X × Y), h z ∂μ.prod ν
  have h2 : ∫ x, (∫ y, f (x,y) ∂ν - ∫ z, f z ∂μ.prod ν)^2 ∂μ ≤ ∫ z, g z ∂μ.prod ν := by
    refine (integral_mono_of_nonneg (.of_forall fun _ => sq_nonneg _) ((C.pi ν).int μ) (.of_forall fun x => ?_)).trans ?_
    --> x : X  ⊢ … ≤ (fun x => ∫ (y : Y), (f (x, y) - ∫ (x_1 : X), f (x_1, (x, y).2) ∂μ) ^ 2 ∂ν) x
    · have k := a.comp (fun y : Y => (x,y))
      --> k : BC fun y => f (x, y)
      have := (k.sub B).var ν (∫ y, f (x,y) - ∫ x, f (x,y) ∂μ ∂ν)
      --> this : ∫ (x_1 : Y), (f (x, x_1) - ∫ (x : X), f (x, x_1) ∂μ - ∫ (y : Y), f (x, y) - ∫ (x : X), f (x, y) ∂μ ∂ν) ^ 2 ∂ν = ∫ (x_1 : Y), (f (x, x_1) - ∫ (x : X), f (x, x_1) ∂μ) ^ 2 ∂ν - (∫ (x_1 : Y), f (x, x_1) - ∫ (x : X), f (x, x_1) ∂μ ∂ν) ^ 2 + (∫ (x_1 : Y), f (x, x_1) - ∫ (x : X), f (x, x_1) ∂μ ∂ν - ∫ (y : Y), f (x, y) - ∫ (x : X), f (x, y) ∂μ ∂ν) ^ 2
      have := this ▸ integral_nonneg (fun _ => sq_nonneg _)
      --> this : 0 ≤ ∫ (x_1 : Y), (f (x, x_1) - ∫ (x : X), f (x, x_1) ∂μ) ^ 2 ∂ν - (∫ (x_1 : Y), f (x, x_1) - ∫ (x : X), f (x, x_1) ∂μ ∂ν) ^ 2 + (∫ (x_1 : Y), f (x, x_1) - ∫ (x : X), f (x, x_1) ∂μ ∂ν - ∫ (y : Y), f (x, y) - ∫ (x : X), f (x, y) ∂μ ∂ν) ^ 2
      rw [integral_sub (k.int ν) (B.int ν), ← integral_prod_symm _ (a.int _)] at this; /-> this : 0 ≤ … - (∫ (a : Y), f (x, a) ∂ν - ∫ (z : X × Y), f z ∂μ.prod ν) ^ 2 + (∫ (a : Y), f (x, a) ∂ν - ∫ (z : X × Y), f z ∂μ.prod ν - (∫ (a : Y), f (x, a) ∂ν - ∫ (z : X × Y), f z ∂μ.prod ν)) ^ 2 -/ simpa using this
    --> ⊢ ∫ (a : X), ∫ (y : Y), (f (a, y) - ∫ (x : X), f (x, (a, y).2) ∂μ) ^ 2 ∂ν ∂μ ≤ ∫ (z : X × Y), g z ∂μ.prod ν
    rw [← integral_prod _ (C.int _), integral_prod_symm _ (C.int _), integral_prod_symm _ (b.int _)]
    --> ⊢ ∫ (y : Y), ∫ (x : X), (f (x, y) - ∫ (x_1 : X), f (x_1, (x, y).2) ∂μ) ^ 2 ∂μ ∂ν ≤ ∫ (y : Y), ∫ (x : X), g (x, y) ∂μ ∂ν
    refine integral_mono (C.int _).integral_prod_right (b.int _).integral_prod_right fun y => ?_
    --> y : Y  ⊢ ∫ (x : X), (f (x, y) - ∫ (x_1 : X), f (x_1, (x, y).2) ∂μ) ^ 2 ∂μ ≤ ∫ (x : X), g (x, y) ∂μ
    have := p y; simp only [Pc] at *; rw [(a.comp fun x : X => (x,y)).var μ]; linarith
  rw [A.var μ, ← integral_prod _ (a.int _)] at h2
  --> h2 : ∫ (x : X), (∫ (y : Y), f (x, y) ∂ν) ^ 2 ∂μ - (∫ (z : X × Y), f z ∂μ.prod ν) ^ 2 + (∫ (z : X × Y), f z ∂μ.prod ν - ∫ (z : X × Y), f z ∂μ.prod ν) ^ 2 ≤ ∫ (z : X × Y), g z ∂μ.prod ν
  rw [Pc, integral_add (b.int _) (c.int _)]; /-> ⊢ ∫ (x : X × Y), f x ^ 2 ∂μ.prod ν ≤ (∫ (x : X × Y), f x ∂μ.prod ν) ^ 2 + (∫ (a : X × Y), g a ∂μ.prod ν + ∫ (a : X × Y), h a ∂μ.prod ν) -/ linarith
end
def gm (a m : ℝ) : Measure ℝ := volume.withDensity fun x => ENNReal.ofReal (exp (-a*(x-m)^2)/√(π/a))
lemma gm_int (a m) (f : ℝ → ℝ) : ∫ x, f x ∂gm a m = (∫ x, exp (-a*(x-m)^2) * f x)/√(π/a) := by
  rw [gm, integral_withDensity_eq_integral_toReal_smul (by fun_prop) (by simp), ← integral_div]; congr 1; ext
  --> ⊢ (ENNReal.ofReal (rexp (-a * (x✝ - m) ^ 2) / √(π / a))).toReal • f x✝ = rexp (-a * (x✝ - m) ^ 2) * f x✝ / √(π / a)
  rw [ENNReal.toReal_ofReal (by positivity), smul_eq_mul]; /-> ⊢ rexp (-a * (x✝ - m) ^ 2) / √(π / a) * f x✝ = rexp (-a * (x✝ - m) ^ 2) * f x✝ / √(π / a) -/ ring
lemma gm_p {a} (h : 0 < a) (m) : IsProbabilityMeasure (gm a m) := by
  have := gm_int a m fun _ => 1
  --> this : ∫ (x : ℝ), 1 ∂gm a m = (∫ (x : ℝ), rexp (-a * (x - m) ^ 2) * 1) / √(π / a)
  simp only [mul_one] at this
  --> this : ∫ (x : ℝ), 1 ∂gm a m = (∫ (x : ℝ), rexp (-a * (x - m) ^ 2)) / √(π / a)
  rw [integral_sub_right_eq_self (fun x => exp (-a*x^2)), integral_gaussian, div_self (by positivity)] at this
  --> this : ∫ (x : ℝ), 1 ∂gm a m = 1
  exact isProbabilityMeasure_iff_real.2 (by simpa using this)
lemma poi1 {a} (h : 0 < a) (m) {f g : ℝ → ℝ} (b : BC f) (c : BC g) (d : ∀ x, HasDerivAt f (g x) x) : Pc (gm a m) f fun x => g x^2/(2*a) := by
  have := gm_p h m
  --> this : IsProbabilityMeasure (gm a m)
  suffices ∫ x, (f x-f m)^2 ∂gm a m ≤ ∫ x, g x^2/(2*a) ∂gm a m by rw [b.var (gm a m)] at this; unfold Pc; /-> this : ∫ (x : ℝ), f x ^ 2 ∂gm a m - (∫ (x : ℝ), f x ∂gm a m) ^ 2 + (∫ (x : ℝ), f x ∂gm a m - f m) ^ 2 ≤ ∫ (x : ℝ), g x ^ 2 / (2 * a) ∂gm a m  ⊢ ∫ (x : ℝ), f x ^ 2 ∂gm a m ≤ (∫ (x : ℝ), f x ∂gm a m) ^ 2 + ∫ (x : ℝ), (fun x => g x ^ 2 / (2 * a)) x ∂gm a m -/ linarith [sq_nonneg (∫ x, f x ∂gm a m - f m)]
  rw [integral_div, gm_int, gm_int, div_right_comm]; gcongr ?_/_
  --> ⊢ ∫ (x : ℝ), rexp (-a * (x - m) ^ 2) * (f x - f m) ^ 2 ≤ (∫ (x : ℝ), rexp (-a * (x - m) ^ 2) * g x ^ 2) / (2 * a)
  obtain ⟨c2,C,k⟩ := c.sq
  --> c2 : Continuous fun x => g x ^ 2;  C : ℝ;  k : ∀ (x : ℝ), |(fun x => g x ^ 2) x| ≤ C
  let H (x) := ∫ t in m..x, g t^2
  have dH (x) : HasDerivAt H (g x^2) x := (c2.integral_hasStrictDerivAt m x).hasDerivAt
  have cH : Continuous H := continuous_iff_continuousAt.2 fun x => (dH x).continuousAt
  have bH (x) : |H x| ≤ C*|x-m| := intervalIntegral.norm_integral_le_of_norm_le_const (f := fun t => g t^2) fun t _ => k t
  have cs (x) : (f x-f m)^2 ≤ (x-m)*H x := by
    have mo (t : ℝ) : Monotone fun x => H x + 2*t*f x + t^2*x := monotone_of_hasDerivAt_nonneg (fun x => ((dH x).add ((d x).const_mul _)).add ((hasDerivAt_id' x).const_mul _)) fun x => by simp only [Pi.zero_apply]; /-> t : ℝ  ⊢ 0 ≤ g x ^ 2 + 2 * t * g x + t ^ 2 * 1 -/ nlinarith [sq_nonneg (g x+t)]
    have z : H m = 0 := by simp [H]
    rcases le_total m x with l | l
    --> l : m ≤ x
    · have := discrim_le_zero (a := x-m) (b := 2*(f x-f m)) (c := H x) fun t => by linarith [mo t l]
      --> this : discrim (x - m) (2 * (f x - f m)) (H x) ≤ 0
      unfold discrim at this; /-> this : (2 * (f x - f m)) ^ 2 - 4 * (x - m) * H x ≤ 0 -/ linarith
    --> l : x ≤ m
    · have := discrim_le_zero (a := m-x) (b := 2*(f m-f x)) (c := -H x) fun t => by linarith [mo t l]
      --> this : discrim (m - x) (2 * (f m - f x)) (-H x) ≤ 0
      unfold discrim at this; /-> this : (2 * (f m - f x)) ^ 2 - 4 * (m - x) * -H x ≤ 0 -/ linarith
  have i (n) : Integrable fun x => (x-m)^n * exp (-a*(x-m)^2) := by simpa using (mom_i h 0 n).comp_sub_right m
  have j (n : ℕ) : Integrable fun x => (x-m)^n * exp (-a*(x-m)^2) * H x := ((i (n+1)).norm.const_mul C).mono' (by fun_prop) (.of_forall fun x => by
    --> n : ℕ;  x : ℝ
    --> ⊢ ‖(x - m) ^ n * rexp (-a * (x - m) ^ 2) * H x‖ ≤ C * ‖(x - m) ^ (n + 1) * rexp (-a * (x - m) ^ 2)‖
    simp only [norm_mul, pow_succ _ n]; grw [show ‖H x‖ ≤ C*‖x-m‖ from bH x]; /-> ⊢ ‖(x - m) ^ n‖ * ‖rexp (-a * (x - m) ^ 2)‖ * (C * ‖x - m‖) ≤ C * (‖(x - m) ^ n‖ * ‖x - m‖ * ‖rexp (-a * (x - m) ^ 2)‖) -/ linarith)
  have l := (i 0).mul_bdd c2.aestronglyMeasurable (.of_forall k)
  --> l : Integrable (fun x => (x - m) ^ 0 * rexp (-a * (x - m) ^ 2) * g x ^ 2) volume
  have := integral_eq_zero_of_hasDerivAt_of_integrable (fun x => (((((hasDerivAt_id' x).sub_const m).fun_pow 2).const_mul (-a)).exp.fun_mul (dH x)).congr_deriv (by simp; ring)) (l.sub ((j 1).const_mul (2*a))) (by simpa using j 0)
  --> this : ∫ (x : ℝ), ((fun x => (x - m) ^ 0 * rexp (-a * (x - m) ^ 2) * g x ^ 2) - fun x => 2 * a * ((x - m) ^ 1 * rexp (-a * (x - m) ^ 2) * H x)) x = 0
  rw [integral_sub' l ((j 1).const_mul _), integral_const_mul] at this
  --> this : (∫ (a_1 : ℝ), (a_1 - m) ^ 0 * rexp (-a * (a_1 - m) ^ 2) * g a_1 ^ 2) - 2 * a * ∫ (a_1 : ℝ), (a_1 - m) ^ 1 * rexp (-a * (a_1 - m) ^ 2) * H a_1 = 0
  refine (integral_mono_of_nonneg (.of_forall fun x => by positivity) (j 1) (.of_forall fun x => by beta_reduce; grw [cs x]; linarith)).trans ?_
  --> ⊢ ∫ (a_1 : ℝ), (a_1 - m) ^ 1 * rexp (-a * (a_1 - m) ^ 2) * H a_1 ≤ …
  rw [le_div_iff₀ (by positivity)]; simp only [pow_zero, one_mul] at this; /-> this : (∫ (a_1 : ℝ), rexp (-a * (a_1 - m) ^ 2) * g a_1 ^ 2) - … = 0  ⊢ (∫ (a_1 : ℝ), …) * (2 * a) ≤ ∫ (x : ℝ), rexp (-a * (x - m) ^ 2) * g x ^ 2 -/ linarith
lemma poinc {a} (h : 0 < a) (A) (f : O) : ⟪Ga a A, pw f f⟫ ≤ ⟪Ga a A, f⟫^2/(pp*rr a) + ⟪Ga a A, ∑ k, pw (D (ee k) f) (D (ee k) f)⟫/(2*a) := by
  have := gm_p h
  --> this : ∀ (m : ℝ), IsProbabilityMeasure (gm a m)
  let e (x : ℝ × ℝ × ℝ) : E := !₂[x.1,x.2.1,x.2.2]
  have ce : Continuous e := by fun_prop
  have b (f : O) : BC fun x => f (e x) := let ⟨C,_,k⟩ := f.bdd; ⟨f.cont.comp ce, C, fun _ => k _⟩
  let g (k) : O := (2*a)⁻¹ • pw (D (ee k) f) (D (ee k) f)
  have P (k m) (p : ℝ → E) (l : ∀ t, p t = p 0 + t • ee k) : Pc (gm a m) (fun t => f (p t)) fun t => g k (p t) := by
    generalize p 0 = x at l
    --> x : E;  l : ∀ (t : ℝ), p t = x + t • ee k
    have b (f : O) : BC fun t : ℝ => f (x + t • ee k) := let ⟨C,_,k⟩ := f.bdd; ⟨by fun_prop, C, fun _ => k _⟩
    simpa only [l, g, smul_ap, pw_ap, sq, div_eq_inv_mul] using poi1 h m (b f) (b (D (ee k) f)) (dd_line f.diff x _)
  have Q := efron (gm a (A 0)) ((gm a (A 1)).prod (gm a (A 2))) (b f) (b (g 0)) (b (g 1+g 2))
    (fun y => P 0 _ _ fun t => by ext i; /-> y : ℝ × ℝ;  t : ℝ;  i : Fin 3  ⊢ (e (t, y)).ofLp i = (e (0, y) + t • ee 0).ofLp i -/ fin_cases i <;> simp [e])
    fun x => efron _ _ ((b f).comp (Prod.mk x)) ((b (g 1)).comp (Prod.mk x)) ((b (g 2)).comp (Prod.mk x))
      (fun y => P 1 _ _ fun t => by ext i; fin_cases i <;> simp [e]) (fun y => P 2 _ _ fun t => by ext i; /-> x y t : ℝ;  i : Fin 3  ⊢ (e (x, y, t)).ofLp i = (e (x, y, 0) + t • ee 2).ofLp i -/ fin_cases i <;> simp [e])
  --> Q : Pc ((gm a (A.ofLp 0)).prod ((gm a (A.ofLp 1)).prod (gm a (A.ofLp 2)))) (fun x => f (e x)) fun z => (g 0) (e z) + (g 1 + g 2) (e z)
  have I (f : O) : ∫ x, f (e x) ∂(gm a (A 0)).prod ((gm a (A 1)).prod (gm a (A 2))) = ⟪Ga a A, f⟫/(pp*rr a) := by
    let q : E ≃ᵐ ℝ × ℝ × ℝ := (MeasurableEquiv.toLp 2 _).symm.trans ((MeasurableEquiv.piFinSuccAbove (fun _ => ℝ) 0).trans ((MeasurableEquiv.refl ℝ).prodCongr MeasurableEquiv.finTwoArrow))
    have mp : MeasurePreserving q volume (volume.prod (volume.prod volume)) := (((MeasurePreserving.id volume).prod (volume_preserving_finTwoArrow ℝ)).comp (volume_preserving_piFinSuccAbove (fun _ : Fin 3 => ℝ) 0)).comp (EuclideanSpace.volume_preserving_symm_measurableEquiv_toLp _)
    have e3 : pp * rr a = √(π/a)^3 := by
      rw [pow_succ, sq_sqrt (by positivity), sqrt_div pi_pos.le, pp, rr]; ring
    unfold gm
    --> ⊢ ∫ (x : ℝ × ℝ × ℝ), f (e x) ∂(volume.withDensity fun x => ENNReal.ofReal (rexp (-a * (x - A.ofLp 0) ^ 2) / √(π / a))).prod ((volume.withDensity fun x => ENNReal.ofReal (rexp (-a * (x - A.ofLp 1) ^ 2) / √(π / a))).prod (volume.withDensity fun x => ENNReal.ofReal (rexp (-a * (x - A.ofLp 2) ^ 2) / √(π / a)))) = ⟪Ga a A, f⟫ / (pp * rr a)
    rw [prod_withDensity (by fun_prop) (by fun_prop), prod_withDensity (by fun_prop) (by fun_prop), integral_withDensity_eq_integral_toReal_smul (by fun_prop) (.of_forall fun _ => by finiteness), ← mp.integral_comp', ip, ← integral_div]
    --> ⊢ ∫ (x : E), (ENNReal.ofReal (rexp (-a * ((q x).1 - A.ofLp 0) ^ 2) / √(π / a)) * (ENNReal.ofReal (rexp (-a * ((q x).2.1 - A.ofLp 1) ^ 2) / √(π / a)) * ENNReal.ofReal (rexp (-a * ((q x).2.2 - A.ofLp 2) ^ 2) / √(π / a)))).toReal • f (e (q x)) = ∫ (a_1 : E), (Ga a A) a_1 * f a_1 / (pp * rr a)
    congr 1; ext x
    --> x : E  ⊢ … = (Ga a A) x * f x / (pp * rr a)
    rw [show q x = (x 0,x 1,x 2) from rfl, show e (x 0,x 1,x 2) = x by ext i; /-> i : Fin 3  ⊢ (e (x.ofLp 0, x.ofLp 1, x.ofLp 2)).ofLp i = x.ofLp i -/ fin_cases i <;> rfl]
    --> ⊢ (ENNReal.ofReal (rexp (-a * ((x.ofLp 0, x.ofLp 1, x.ofLp 2).1 - A.ofLp 0) ^ 2) / √(π / a)) * (ENNReal.ofReal (rexp (-a * ((x.ofLp 0, x.ofLp 1, x.ofLp 2).2.1 - A.ofLp 1) ^ 2) / √(π / a)) * ENNReal.ofReal (rexp (-a * ((x.ofLp 0, x.ofLp 1, x.ofLp 2).2.2 - A.ofLp 2) ^ 2) / √(π / a)))).toReal • f x = (Ga a A) x * f x / (pp * rr a)
    simp (disch := positivity) only [ENNReal.toReal_mul, ENNReal.toReal_ofReal, e3, Ga_ap h, ga, nsq, mul_add, exp_add, PiLp.sub_apply, smul_eq_mul]; /-> ⊢ rexp (-a * (x.ofLp 0 - A.ofLp 0) ^ 2) / √(π / a) * (rexp (-a * (x.ofLp 1 - A.ofLp 1) ^ 2) / √(π / a) * (rexp (-a * (x.ofLp 2 - A.ofLp 2) ^ 2) / √(π / a))) * f x = rexp (-a * (x.ofLp 0 - A.ofLp 0) ^ 2) * rexp (-a * (x.ofLp 1 - A.ofLp 1) ^ 2) * rexp (-a * (x.ofLp 2 - A.ofLp 2) ^ 2) * f x / √(π / a) ^ 3 -/ ring
  simp only [Pc, ← add_ap, sq, ← pw_ap, I] at Q
  --> Q : ⟪Ga a A, (pw f) f⟫ / (pp * rr a) ≤ ⟪Ga a A, f⟫ / (pp * rr a) * (⟪Ga a A, f⟫ / (pp * rr a)) + ⟪Ga a A, g 0 + (g 1 + g 2)⟫ / (pp * rr a)
  have z := mul_pos pp_pos (rr_pos h)
  --> z : 0 < pp * rr a
  refine ((div_le_iff₀ z).1 Q).trans (le_of_eq ?_)
  --> ⊢ (⟪Ga a A, f⟫ / (pp * rr a) * (⟪Ga a A, f⟫ / (pp * rr a)) + ⟪Ga a A, g 0 + (g 1 + g 2)⟫ / (pp * rr a)) * (pp * rr a) = …
  generalize pp*rr a = Z at *
  --> Z : ℝ;  I : ∀ (f : O), … = ⟪Ga a A, f⟫ / Z
  --> Q : ⟪Ga a A, (pw f) f⟫ / Z ≤ ⟪Ga a A, f⟫ / Z * (⟪Ga a A, f⟫ / Z) + ⟪Ga a A, g 0 + (g 1 + g 2)⟫ / Z
  --> z : 0 < Z
  --> ⊢ (⟪Ga a A, f⟫ / Z * (⟪Ga a A, f⟫ / Z) + ⟪Ga a A, g 0 + (g 1 + g 2)⟫ / Z) * Z = ⟪Ga a A, f⟫ ^ 2 / Z + …
  simp only [g, Fin.sum_univ_three, inner_add_right, real_inner_smul_right]; field_simp; /-> ⊢ ⟪Ga a A, f⟫ ^ 2 * 2 * a + Z * (⟪Ga a A, (pw ((D (ee 0)) f)) ((D (ee 0)) f)⟫ + (⟪Ga a A, (pw ((D (ee 1)) f)) ((D (ee 1)) f)⟫ + ⟪Ga a A, (pw ((D (ee 2)) f)) ((D (ee 2)) f)⟫)) = ⟪Ga a A, f⟫ ^ 2 * 2 * a + Z * (⟪Ga a A, (pw ((D (ee 0)) f)) ((D (ee 0)) f)⟫ + ⟪Ga a A, (pw ((D (ee 1)) f)) ((D (ee 1)) f)⟫ + ⟪Ga a A, (pw ((D (ee 2)) f)) ((D (ee 2)) f)⟫) -/ ring
end HF
namespace HF
def dp (k : Fin 3) (p : Po ℝ) : Po ℝ := p.map fun (t : ℝ × ℕ × ℕ × ℕ) => ![(t.1*(t.2.1:ℕ),t.2.1-1,t.2.2.1,t.2.2.2),(t.1*(t.2.2.1:ℕ),t.2.1,t.2.2.1-1,t.2.2.2),(t.1*(t.2.2.2:ℕ),t.2.1,t.2.2.1,t.2.2.2-1)] k
lemma pe_l (p x k) : HasDerivAt (fun t : ℝ => pe p (x + t • ee k)) (pe (dp k p) x) 0 := by
  induction p with
  --> ⊢ HasDerivAt (fun t => pe [] (x + t • ee k)) (pe (dp k []) x) 0
  | nil => exact hasDerivAt_const (0:ℝ) (0:ℝ)
  | cons s p ih =>
    --> s : ℝ × ℕ × ℕ × ℕ;  p : List (ℝ × ℕ × ℕ × ℕ)
    --> ih : HasDerivAt (fun t => pe p (x + t • ee k)) (pe (dp k p) x) 0
    --> ⊢ HasDerivAt (fun t => pe (s :: p) (x + t • ee k)) (pe (dp k (s :: p)) x) 0
    have l (j n) := (lin_l (x j) (ee k j)).fun_pow n
    --> l : ∀ (j : Fin 3) (n : ℕ), HasDerivAt (fun i => (x.ofLp j + i * (ee k).ofLp j) ^ n) (↑n * (x.ofLp j + 0 * (ee k).ofLp j) ^ (n - 1) * (ee k).ofLp j) 0
    refine (((((l 0 s.2.1).mul (l 1 s.2.2.1)).mul (l 2 s.2.2.2)).const_mul s.1).add ih).congr_deriv ?_
    fin_cases k <;> simp [pe, pv, dp] <;> ring
lemma La_pe {a} (h : 0 < a) (p x) : La (Mu _ (pe_m p) (Ga a 0)) x = (∑ k, (pe (dp k (dp k p)) x - 4*a*x k*pe (dp k p) x + (4*a^2*x k^2-2*a)*pe p x)) * ga a 0 x := by
  have A (k x) : D (ee k) (Mu _ (pe_m p) (Ga a 0)) x = (pe (dp k p) x - 2*a*x k*pe p x) * ga a 0 x :=
    D_eq ((pe_l p x k).mul (ga_l a 0 x (ee k))) (by simp [Ga_ap h]) (by simp [ipe]; /-> k : Fin 3  ⊢ pe (dp k p) x * ga a 0 x + -(pe p x * (2 * a * x.ofLp k * ga a 0 x)) = (pe (dp k p) x - 2 * a * x.ofLp k * pe p x) * ga a 0 x -/ ring)
  --> A : ∀ (k : Fin 3) (x : E), ((D (ee k)) ((Mu (pe p) ⋯) (Ga a 0))) x = (pe (dp k p) x - 2 * a * x.ofLp k * pe p x) * ga a 0 x
  simp only [La, LinearMap.sum_apply, sum_ap, sum_mul]
  --> ⊢ ∑ i, ((D (ee i) ∘ₗ D (ee i)) ((Mu (pe p) ⋯) (Ga a 0))) x = ∑ i, (pe (dp i (dp i p)) x - 4 * a * x.ofLp i * pe (dp i p) x + (4 * a ^ 2 * x.ofLp i ^ 2 - 2 * a) * pe p x) * ga a 0 x
  exact sum_congr rfl fun k _ => D_eq (((pe_l (dp k p) x k).sub (((lin_l (x k) (ee k k)).const_mul (2*a)).mul (pe_l p x k))).mul (ga_l a 0 x (ee k))) (fun t => A k _) (by simp [ipe]; /-> k : Fin 3;  x✝ : k ∈ univ  ⊢ (pe (dp k (dp k p)) x - (2 * a * pe p x + 2 * a * x.ofLp k * pe (dp k p) x)) * ga a 0 x + -((pe (dp k p) x - 2 * a * x.ofLp k * pe p x) * (2 * a * x.ofLp k * ga a 0 x)) = (pe (dp k (dp k p)) x - 4 * a * x.ofLp k * pe (dp k p) x + (4 * a ^ 2 * x.ofLp k ^ 2 - 2 * a) * pe p x) * ga a 0 x -/ ring)
def hq (l m : ℕ) : Po ℚ := match l, m with
  | 0, 0 => [(1, 0, 0, 0)]
  | 1, 0 => [(1, 1, 0, 0)]
  | 1, 1 => [(1, 0, 1, 0)]
  | 1, 2 => [(1, 0, 0, 1)]
  | 2, 0 => [(1, 1, 1, 0)]
  | 2, 1 => [(1, 1, 0, 1)]
  | 2, 2 => [(1, 0, 1, 1)]
  | 2, 3 => [(1, 2, 0, 0), (-1, 0, 2, 0)]
  | 2, 4 => [(-1, 2, 0, 0), (-1, 0, 2, 0), (2, 0, 0, 2)]
  | 3, 0 => [(1, 1, 1, 1)]
  | 3, 1 => [(1, 2, 0, 1), (-1, 0, 2, 1)]
  | 3, 2 => [(1, 1, 2, 0), (-1, 1, 0, 2)]
  | 3, 3 => [(-1, 2, 1, 0), (1, 0, 1, 2)]
  | 3, 4 => [(2, 3, 0, 0), (-3, 1, 2, 0), (-3, 1, 0, 2)]
  | 3, 5 => [(-3, 2, 1, 0), (2, 0, 3, 0), (-3, 0, 1, 2)]
  | 3, 6 => [(-3, 2, 0, 1), (-3, 0, 2, 1), (2, 0, 0, 3)]
  | 4, 0 => [(1, 3, 1, 0), (-1, 1, 3, 0)]
  | 4, 1 => [(1, 3, 0, 1), (-1, 1, 0, 3)]
  | 4, 2 => [(1, 0, 3, 1), (-1, 0, 1, 3)]
  | 4, 3 => [(-1, 3, 1, 0), (-1, 1, 3, 0), (6, 1, 1, 2)]
  | 4, 4 => [(-1, 3, 0, 1), (6, 1, 2, 1), (-1, 1, 0, 3)]
  | 4, 5 => [(6, 2, 1, 1), (-1, 0, 3, 1), (-1, 0, 1, 3)]
  | 4, 6 => [(1, 4, 0, 0), (-6, 2, 2, 0), (1, 0, 4, 0)]
  | 4, 7 => [(-1, 4, 0, 0), (6, 2, 0, 2), (1, 0, 4, 0), (-6, 0, 2, 2)]
  | 4, 8 => [(3, 4, 0, 0), (6, 2, 2, 0), (-24, 2, 0, 2), (3, 0, 4, 0), (-24, 0, 2, 2), (8, 0, 0, 4)]
  | _, _ => []
def nq (l m : ℕ) : ℚ := match l, m with
  | 0, 0 => 8/8
  | 1, 0 => 4/8
  | 1, 1 => 4/8
  | 1, 2 => 4/8
  | 2, 0 => 2/8
  | 2, 1 => 2/8
  … (18 more lines like those above)
  | 4, 8 => 3360/8
  | _, _ => 1
def cst (p : Po ℚ) : Po ℝ := p.map fun t => (t.1, t.2)
def hp (l m) := cst (hq l m)
lemma pm_cst (p q) : pm (cst p) (cst q) = cst (pm p q) := by simp [pm, cst, List.map_flatMap, List.flatMap_map, Function.comp_def]
lemma hp_mean {l m} (h : l < 5) (k : m < 2*l+1) (t v : ℝ) (x : E) : pv (hp l m) (mo (t*x 0) v) (mo (t*x 1) v) (mo (t*x 2) v) = t^l * pe (hp l m) x := by
  interval_cases l <;> interval_cases m <;> simp [hp, hq, cst, pe, pv, mo] <;> ring
lemma hp_La {l m} (h : l < 5) (k : m < 2*l+1) (a : ℝ) (x : E) : ∑ k, (pe (dp k (dp k (hp l m))) x - 4*a*x k*pe (dp k (hp l m)) x + (4*a^2*x k^2-2*a)*pe (hp l m) x) = (4*a^2*‖x‖^2-(4*l+6)*a) * pe (hp l m) x := by
  rw [nsq, Fin.sum_univ_three]
  interval_cases l <;> interval_cases m <;> simp [hp, hq, cst, pe, pv, dp] <;> ring
def Hom (p : Po ℚ) (n : ℕ) (v : ℚ) := (∀ t ∈ p, t.2.1+t.2.2.1+t.2.2.2 = n) ∧ pv p (mo 0 (1/2)) (mo 0 (1/2)) (mo 0 (1/2)) = v
instance (p n v) : Decidable (Hom p n v) := by unfold Hom; /-> ⊢ Decidable ((∀ t ∈ p, t.2.1 + t.2.2.1 + t.2.2.2 = n) ∧ pv p (mo 0 (1 / 2)) (mo 0 (1 / 2)) (mo 0 (1 / 2)) = v) -/ infer_instance
def rq : Po ℚ := [(1,2,0,0),(1,0,2,0),(1,0,0,2)]
lemma hq_o : ∀ l < 5, ∀ m < 2*l+1, ∀ l' < 5, ∀ m' < 2*l'+1, Hom (pm (hq l m) (hq l' m')) (l+l') (if l = l' ∧ m = m' then nq l m else 0) := by decide +kernel
lemma hq_r : ∀ l < 5, ∀ m < 2*l+1, 0 < nq l m ∧ Hom (pm rq (pm (hq l m) (hq l m))) (2*(l+1)) ((l+3/2)*nq l m) := by decide +kernel
lemma Hom.int {p n v} (H : Hom p n v) {a} (h : 0 < a) : ∫ x, pe (cst p) x * ga a 0 x = pp*rr a*(v*√(a⁻¹)^n) := by
  have s := sq_sqrt (inv_pos.2 h).le
  --> s : √a⁻¹ ^ 2 = a⁻¹
  have e (n) : mo 0 (1/(2*a)) n = ((mo 0 (1/2) n : ℚ) : ℝ) * √(a⁻¹)^n := by
    induction n using Nat.twoStepInduction with
    --> H : Hom p n v  ⊢ mo 0 (1 / (2 * a)) 0 = ↑(mo 0 (1 / 2) 0) * √a⁻¹ ^ 0
    | zero => simp [mo]
    --> H : Hom p n v  ⊢ mo 0 (1 / (2 * a)) 1 = ↑(mo 0 (1 / 2) 1) * √a⁻¹ ^ 1
    | one => simp [mo]
    --> h : 0 < a✝;  s : √a✝⁻¹ ^ 2 = a✝⁻¹;  a : mo 0 (1 / (2 * a✝)) n = ↑(mo 0 (1 / 2) n) * √a✝⁻¹ ^ n
    --> b : mo 0 (1 / (2 * a✝)) (n + 1) = ↑(mo 0 (1 / 2) (n + 1)) * √a✝⁻¹ ^ (n + 1)
    --> ⊢ mo 0 (1 / (2 * a✝)) (n + 2) = ↑(mo 0 (1 / 2) (n + 2)) * √a✝⁻¹ ^ (n + 2)
    | more n a b => rw [mo, mo, a, pow_add, s]; push_cast; /-> ⊢ 0 * mo 0 (1 / (2 * a✝)) (n + 1) + (↑n + 1) * (1 / (2 * a✝)) * (↑(mo 0 (1 / 2) n) * √a✝⁻¹ ^ n) = (0 * ↑(mo 0 (1 / 2) (n + 1)) + (↑n + 1) * (1 / 2) * ↑(mo 0 (1 / 2) n)) * (√a✝⁻¹ ^ n * a✝⁻¹) -/ ring
  obtain ⟨H,rfl⟩ := H
  --> H : ∀ t ∈ p, t.2.1 + t.2.2.1 + t.2.2.2 = n
  --> ⊢ ∫ (x : E), pe (cst p) x * ga a 0 x = pp * rr a * (↑(pv p (mo 0 (1 / 2)) (mo 0 (1 / 2)) (mo 0 (1 / 2))) * √a⁻¹ ^ n)
  rw [pe_int h]; congr 1
  --> ⊢ pv (cst p) (mo (WithLp.ofLp 0 0) (1 / (2 * a))) (mo (WithLp.ofLp 0 1) (1 / (2 * a))) (mo (WithLp.ofLp 0 2) (1 / (2 * a))) = … * √a⁻¹ ^ n
  simp only [pv, cst, PiLp.zero_apply, e, Rat.cast_list_sum, List.map_map, ← List.sum_map_mul_right]
  --> ⊢ (List.map ((fun t => t.1 * (↑(mo 0 (1 / 2) t.2.1) * √a⁻¹ ^ t.2.1 * (↑(mo 0 (1 / 2) t.2.2.1) * √a⁻¹ ^ t.2.2.1) * (↑(mo 0 (1 / 2) t.2.2.2) * √a⁻¹ ^ t.2.2.2))) ∘ fun t => (↑t.1, t.2)) p).sum = (List.map (fun b => (Rat.cast ∘ fun t => t.1 * (mo 0 (1 / 2) t.2.1 * mo 0 (1 / 2) t.2.2.1 * mo 0 (1 / 2) t.2.2.2)) b * √a⁻¹ ^ n) p).sum
  refine congrArg _ (List.map_congr_left fun t k => ?_)
  --> t : ℚ × ℕ × ℕ × ℕ;  k : t ∈ p  ⊢ … t = … t * √a⁻¹ ^ n
  rw [← H t k]; simp only [Function.comp, Rat.cast_mul]; /-> ⊢ ↑t.1 * … = ↑t.1 * (↑(mo 0 (1 / 2) t.2.1) * ↑(mo 0 (1 / 2) t.2.2.1) * ↑(mo 0 (1 / 2) t.2.2.2)) * √a⁻¹ ^ (t.2.1 + t.2.2.1 + t.2.2.2) -/ ring
def hh (l m : ℕ) (x : E) := pe (hp l m) x / √(nq l m)
def Ph (l m : ℕ) (a : ℝ) : O := (√(nq l m))⁻¹ • Mu _ (pe_m (hp l m)) (Ga a 0)
lemma Ph_ap {a} (h : 0 < a) (l m x) : Ph l m a x = hh l m x * ga a 0 x := by simp [Ph, hh, Ga_ap h]; /-> ⊢ (√↑(nq l m))⁻¹ * (pe (hp l m) x * ga a 0 x) = pe (hp l m) x / √↑(nq l m) * ga a 0 x -/ ring
lemma ga_add (a b A x) : ga (a+b) A x = ga a A x * ga b A x := by simp only [ga, ← exp_add]; congr 1; ring
lemma hh_mean {l m} (h : l < 5) (k : m < 2*l+1) {t s} (p : 0 < t+s) (y) : ∫ x, hh l m x * (ga t 0 x * ga s y x) = hh l m y * (pp*rr (t+s)*(s/(t+s))^l) * ga (t*s/(t+s)) 0 y := by
  simp only [ga_mul p, mul_left_comm (hh ..), integral_const_mul]; simp only [hh, div_mul_eq_mul_div (pe ..), integral_div]
  --> ⊢ ga (t * s / (t + s)) y 0 * ((∫ (a : E), pe (hp l m) a * ga (t + s) (mid t 0 s y) a) / √↑(nq l m)) = pp * rr (t + s) * (pe (hp l m) y * (s / (t + s)) ^ l / √↑(nq l m)) * ga (t * s / (t + s)) 0 y
  have e (k) : mid t 0 s y k = s/(t+s)*y k := by simp [mid]; /-> ⊢ (t + s)⁻¹ * (s * y.ofLp k) = s / (t + s) * y.ofLp k -/ ring
  rw [pe_int p, e, e, e, hp_mean h k, ga_c]; /-> ⊢ ga (t * s / (t + s)) 0 y * (pp * rr (t + s) * ((s / (t + s)) ^ l * pe (hp l m) y) / √↑(nq l m)) = … -/ ring
lemma ip_Ph {l m l' m'} (h : l < 5) (k : m < 2*l+1) (h' : l' < 5) (k' : m' < 2*l'+1) {a b} (p : 0 < a) (q : 0 < b) :
    ⟪Ph l m a, Ph l' m' b⟫ = if l = l' ∧ m = m' then pp*rr (a+b)/(a+b)^l else 0 := by
  have e (x) : Ph l m a x * Ph l' m' b x = pe (cst (pm (hq l m) (hq l' m'))) x * ga (a+b) 0 x/(√(nq l m)*√(nq l' m')) := by
    simp only [Ph_ap p, Ph_ap q, ← pm_cst, pe_pm, ga_add, hh, hp]; /-> ⊢ pe (cst (hq l m)) x / √↑(nq l m) * ga a 0 x * (pe (cst (hq l' m')) x / √↑(nq l' m') * ga b 0 x) = pe (cst (hq l m)) x * pe (cst (hq l' m')) x * (ga a 0 x * ga b 0 x) / (√↑(nq l m) * √↑(nq l' m')) -/ ring
  simp only [ip, e, integral_div, (hq_o l h m k l' h' m' k').int (add_pos p q)]
  --> ⊢ pp * rr (a + b) * (↑(if l = l' ∧ m = m' then nq l m else 0) * √(a + b)⁻¹ ^ (l + l')) / (√↑(nq l m) * √↑(nq l' m')) = …
  split_ifs with z; swap; /-> z : ¬(l = l' ∧ m = m')  ⊢ pp * rr (a + b) * (↑0 * √(a + b)⁻¹ ^ (l + l')) / (√↑(nq l m) * √↑(nq l' m')) = 0 -/ simp
  --> z : l = l' ∧ m = m'
  --> ⊢ pp * rr (a + b) * (↑(nq l m) * √(a + b)⁻¹ ^ (l + l')) / (√↑(nq l m) * √↑(nq l' m')) = pp * rr (a + b) / (a + b) ^ l
  obtain ⟨rfl,rfl⟩ := z
  --> h' : l < 5;  k' : m < 2 * l + 1
  --> e : ∀ (x : E), (Ph l m a) x * (Ph l m b) x = pe (cst (pm (hq l m) (hq l m))) x * ga (a + b) 0 x / (√↑(nq l m) * √↑(nq l m))
  --> ⊢ pp * rr (a + b) * (↑(nq l m) * √(a + b)⁻¹ ^ (l + l)) / (√↑(nq l m) * √↑(nq l m)) = pp * rr (a + b) / (a + b) ^ l
  have n : (0:ℝ) < nq l m := mod_cast (hq_r l h m k).1
  rw [mul_self_sqrt n.le, ← two_mul, pow_mul, sq_sqrt (by positivity), inv_pow]; /-> ⊢ pp * rr (a + b) * (↑(nq l m) * ((a + b) ^ l)⁻¹) / ↑(nq l m) = pp * rr (a + b) / (a + b) ^ l -/ field_simp
lemma ip_LPh {l m} (h : l < 5) (k : m < 2*l+1) {a b} (p : 0 < a) (q : 0 < b) : ⟪Ph l m a, La (Ph l m b)⟫ = -(4*l+6)*(a*b/(a+b)) * ⟪Ph l m a, Ph l m b⟫ := by
  have n : (0:ℝ) < nq l m := mod_cast (hq_r l h m k).1
  have e (x) : Ph l m a x * (La (Ph l m b) + ((4*l+6)*b) • Ph l m b) x = 4*b^2/(√(nq l m)*√(nq l m)) * (pe (cst (pm rq (pm (hq l m) (hq l m)))) x * ga (a+b) 0 x) := by
    have : pe (cst rq) x = ‖x‖^2 := by simp [pe, pv, cst, rq, nsq, add_assoc]
    simp only [Ph, map_smul, add_ap, smul_ap, La_pe q, hp_La h k, Mu_ap, Ga_ap p, Ga_ap q, ← pm_cst, pe_pm, ga_add, this]; simp only [hp]; /-> ⊢ (√↑(nq l m))⁻¹ * (pe (cst (hq l m)) x * ga a 0 x) * ((√↑(nq l m))⁻¹ * ((4 * b ^ 2 * ‖x‖ ^ 2 - (4 * ↑l + 6) * b) * pe (cst (hq l m)) x * ga b 0 x) + (4 * ↑l + 6) * b * ((√↑(nq l m))⁻¹ * (pe (cst (hq l m)) x * ga b 0 x))) = … * (‖x‖ ^ 2 * (pe (cst (hq l m)) x * pe (cst (hq l m)) x) * (ga a 0 x * ga b 0 x)) -/ ring
  have := ip (Ph l m a) (La (Ph l m b) + ((4*l+6)*b) • Ph l m b)
  --> this : ⟪Ph l m a, La (Ph l m b) + ((4 * ↑l + 6) * b) • Ph l m b⟫ = ∫ (x : E), (Ph l m a) x * (La (Ph l m b) + ((4 * ↑l + 6) * b) • Ph l m b) x
  simp only [e, integral_const_mul, (hq_r l h m k).2.int (add_pos p q), inner_add_right, real_inner_smul_right] at this
  --> this : ⟪Ph l m a, La (Ph l m b)⟫ + (4 * ↑l + 6) * b * ⟪Ph l m a, Ph l m b⟫ = 4 * b ^ 2 / (√↑(nq l m) * √↑(nq l m)) * (pp * rr (a + b) * (↑((↑l + 3 / 2) * nq l m) * √(a + b)⁻¹ ^ (2 * (l + 1))))
  rw [eq_sub_of_add_eq this, ip_Ph h k h k p q, if_pos ⟨rfl,rfl⟩, mul_self_sqrt n.le, pow_mul, sq_sqrt (by positivity), inv_pow]; push_cast; field_simp; /-> ⊢ pp * (a + b) * rr (a + b) * (4 * b * (↑l * 2 + 3) * (a + b) ^ l - 2 * (a + b) ^ (l + 1) * (4 * ↑l + 6)) = -(pp * a * rr (a + b) * 2 * (a + b) ^ (l + 1) * (4 * ↑l + 6)) -/ ring
def Act (b : O) (f : K) (t : O) := ∀ v, ⟪f, tn b v⟫ = ⟪t,v⟫
lemma act_tn (b u v) : Act b (tn u v) (⟪u,b⟫ • v) := fun w => by rw [ip_tn, real_inner_smul_left]
lemma act_ge {l m} (h : l < 5) (k : m < 2*l+1) {x a b s} (hx : 0 < x) (p : 0 < a) (q : 0 < b) (r : 0 ≤ s) :
    Act (Ph l m x) (ge a b s) ((pp*rr (x+a+s)*(s/(x+a+s))^l) • Ph l m (b+s*(x+a)/(x+a+s))) := by
  intro v
  --> v : O  ⊢ ⟪ge a b s, (tn (Ph l m x)) v⟫ = ⟪… • …, v⟫
  rw [ipI, II_eq, ip]; refine (integral_prod_symm _ (N.int _)).trans (congrArg _ (funext fun y => ?_))
  --> y : E  ⊢ ∫ (x_1 : E), ((pw (ge a b s)) ((tn (Ph l m x)) v)) (x_1, y) = (… • …) y * v y
  have e (z) : pw (ge a b s) (tn (Ph l m x) v) (z,y) = hh l m z * (ga (x+a) 0 z * ga s y z) * (ga b 0 y * v y) := by
    simp only [pw_ap, ge_ap p q r, tn_ap, Ph_ap hx, ga_s, ga_add]; /-> ⊢ ga s y z * (ga a 0 z * ga b 0 y) * (hh l m z * ga x 0 z * v y) = hh l m z * (ga x 0 z * ga a 0 z * ga s y z) * (ga b 0 y * v y) -/ ring
  simp only [e, integral_mul_const]; rw [hh_mean h k (by positivity), smul_ap, Ph_ap (by positivity), ga_add, mul_comm s]; /-> ⊢ hh l m y * … * ga ((x + a) * s / (x + a + s)) 0 y * (ga b 0 y * v y) = pp * rr (x + a + s) * (s / (x + a + s)) ^ l * (hh l m y * (ga b 0 y * ga ((x + a) * s / (x + a + s)) 0 y)) * v y -/ ring
def qp (c a b s : ℝ) (x : E × E) := c+a*‖x.1‖^2+b*‖x.2‖^2+s*‖x.1-x.2‖^2
lemma gmom {a b s} (p : 0 < a) (q : 0 < b) (r : 0 ≤ s) (p0 pa pb ps q0 qa qb qs : ℝ) (f : K) (h : ∀ x, f x = qp p0 pa pb ps x * qp q0 qa qb qs x * ge a b s x) :
    II f = pp*pp*rr (a*b+s*(a+b)) * (p0*q0+1.5*(p0*((qa*(b+s)+qb*(a+s)+qs*(a+b))/(a*b+s*(a+b)))+q0*((pa*(b+s)+pb*(a+s)+ps*(a+b))/(a*b+s*(a+b)))-(pa*(qb+qs)+pb*(qa+qs)+ps*(qa+qb))/(a*b+s*(a+b)))+3.75*((pa*(b+s)+pb*(a+s)+ps*(a+b))/(a*b+s*(a+b)))*((qa*(b+s)+qb*(a+s)+qs*(a+b))/(a*b+s*(a+b)))) := by
  have t : 0 < b+s := by positivity
  have u : 0 < a+b*s/(b+s) := by positivity
  have e (c a b s : ℝ) (x y : E) : qp c a b s (x,y) = (c+(a+s)*‖x‖^2)+(-2*s*x 0)*y 0+(-2*s*x 1)*y 1+(-2*s*x 2)*y 2+(b+s)*‖y‖^2 := by simp [qp, nsq]; /-> ⊢ c + a * (x.ofLp 0 ^ 2 + x.ofLp 1 ^ 2 + x.ofLp 2 ^ 2) + b * (y.ofLp 0 ^ 2 + y.ofLp 1 ^ 2 + y.ofLp 2 ^ 2) + s * ((x.ofLp 0 - y.ofLp 0) ^ 2 + (x.ofLp 1 - y.ofLp 1) ^ 2 + (x.ofLp 2 - y.ofLp 2) ^ 2) = c + (a + s) * (x.ofLp 0 ^ 2 + x.ofLp 1 ^ 2 + x.ofLp 2 ^ 2) + -(2 * s * x.ofLp 0 * y.ofLp 0) + -(2 * s * x.ofLp 1 * y.ofLp 1) + -(2 * s * x.ofLp 2 * y.ofLp 2) + (b + s) * (y.ofLp 0 ^ 2 + y.ofLp 1 ^ 2 + y.ofLp 2 ^ 2) -/ ring
  have m (x : E) (k) : mid b 0 s x k = s/(b+s)*x k := by simp [mid]; /-> ⊢ (b + s)⁻¹ * (s * x.ofLp k) = s / (b + s) * x.ofLp k -/ ring
  let w := s/(b+s)
  let v := 1/(2*(b+s))
  let A (c b s : ℝ) := c+3*(b+s)*v
  let B (a b s : ℝ) := a+b*w^2+s*(1-w)^2
  let c0 := A p0 pb ps*A q0 qb qs+6*(pb+ps)*(qb+qs)*v^2
  let c1 := A p0 pb ps*B qa qb qs+A q0 qb qs*B pa pb ps+4*((pb+ps)*w-ps)*((qb+qs)*w-qs)*v
  let c2 := B pa pb ps*B qa qb qs
  have I (x) : ∫ y, f (x,y) = pp*rr (b+s) * (pe ((c0,0,0,0)::pm (cst rq) [(c1,0,0,0),(c2,2,0,0),(c2,0,2,0),(c2,0,0,2)]) x * ga (a+b*s/(b+s)) 0 x) := by
    have g (y) : ge a b s (x,y) = ga (b+s) (mid b 0 s x) y * ga (a+b*s/(b+s)) 0 x := by
      rw [ge_ap p q r, ga_s, ga_c s, ga_add a, ga_c (b*s/(b+s))]; /-> ⊢ ga s (x, y).1 (x, y).2 * (ga a 0 (x, y).1 * ga b 0 (x, y).2) = ga (b + s) (mid b 0 s x) y * (ga a 0 x * ga (b * s / (b + s)) x 0) -/ linear_combination ga a 0 x * ga_mul t 0 x y
    simp only [h, g, e, ← mul_assoc (_*_), integral_mul_const]; rw [quart t]
    congr 2; simp only [nsq, m]; simp [pe, pv, pm, cst, rq, c0, c1, c2, A, B, w, v]; generalize b+s = z; /-> z : ℝ  ⊢ (long) -/ ring
  have d : a*b+s*(a+b) = (b+s)*(a+b*s/(b+s)) := by field_simp; /-> ⊢ a * b + s * (a + b) = a * (b + s) + b * s -/ ring
  simp only [fub, I, integral_const_mul]; rw [pe_int u, d, rr_mul t, show ∀ x y z : ℝ, pp*x*(pp*y*z) = pp*pp*(x*y)*z by intros; /-> ⊢ pp * x✝ * (pp * y✝ * z✝) = pp * pp * (x✝ * y✝) * z✝ -/ ring]
  congr 1; simp [pv, pm, cst, rq, mo, c0, c1, c2, A, B, w, v]; field_simp; ring
def LX : K →ₗ[ℝ] K := ∑ k, D (ee k,0) ∘ₗ D (ee k,0)
def TX : K →ₗ[ℝ] K →ₗ[ℝ] ℝ := ∑ k, (innerₗ K).compl₁₂ (D (ee k,0)) (D (ee k,0))
lemma TX_eq (f g) : TX f g = ∑ k, ⟪D (ee k,0) f, D (ee k,0) g⟫ := by simp [TX]
lemma TX_c (f g) : TX f g = TX g f := by simp only [TX_eq, real_inner_comm]
lemma TX_T (f) : TX f f = R2.T f := TX_eq f f
lemma ip_LX (f g) : ⟪f, LX g⟫ = -TX f g := by simp [LX, TX_eq, inner_sum, ibp f]
lemma LX_ip (f g) : ⟪LX f, g⟫ = -TX f g := by rw [real_inner_comm, ip_LX, TX_c]
lemma LX_tn (f g) : LX (tn f g) = tn (La f) g := by simp [LX, La, D_tn]
lemma TX_tn (a b c d) : TX (tn a b) (tn c d) = TT a c * ⟪b,d⟫ := by simp [TX_eq, TT, D_tn, ip_tn, sum_mul]
def Lk : K →ₗ[ℝ] K := (-1/4:ℝ) • (LX + sw ∘ₗ LX ∘ₗ sw)
lemma Lk_eq (f) : Lk f = (-1/4:ℝ) • (LX f + sw (LX (sw f))) := rfl
lemma Lk_ip (f g) : ⟪Lk f, g⟫ = (TX f g + TX (sw f) (sw g))/4 := by rw [Lk_eq, real_inner_smul_left, inner_add_left, ip_sw, LX_ip, LX_ip]; /-> ⊢ -1 / 4 * (-(TX f) g + -(TX (sw f)) (sw g)) = ((TX f) g + (TX (sw f)) (sw g)) / 4 -/ ring
lemma LX_ge {a b s} (p : 0 < a) (q : 0 < b) (r : 0 ≤ s) (x) : LX (ge a b s) x = (∑ k, (4*((a+s)*x.1 k-s*x.2 k)^2-2*(a+s))) * ge a b s x := by
  have A (k x) : D (ee k,0) (ge a b s) x = -2*((a+s)*x.1 k-s*x.2 k) * ge a b s x :=
    D_eq ((ga_l s x.2 x.1 (ee k)).mul ((ga_l a 0 x.1 (ee k)).mul_const (ga b 0 x.2))) (by simp [ge_ap p q r, ga_s]) (by simp [ge_ap p q r, ga_s, ipe]; /-> k : Fin 3  ⊢ -(2 * s * (x.1.ofLp k - x.2.ofLp k) * ga s x.2 x.1 * (ga a 0 x.1 * ga b 0 x.2)) + -(ga s x.2 x.1 * (2 * a * x.1.ofLp k * ga a 0 x.1 * ga b 0 x.2)) = -(2 * … * (ga s x.2 x.1 * (ga a 0 x.1 * ga b 0 x.2))) -/ ring)
  simp only [LX, LinearMap.sum_apply, sum_ap, sum_mul]
  --> ⊢ ∑ i, ((D (ee i, 0) ∘ₗ D (ee i, 0)) (ge a b s)) x = ∑ i, (4 * ((a + s) * x.1.ofLp i - s * x.2.ofLp i) ^ 2 - 2 * (a + s)) * (ge a b s) x
  exact sum_congr rfl fun k _ => D_eq (((((lin_l (x.1 k) 1).const_mul (a+s)).sub_const (s*x.2 k)).const_mul (-2)).mul (D_l (ge a b s) x (ee k,0))) (fun t => by simp [A]) (by simp only [A, zero_smul, add_zero]; /-> k : Fin 3;  x✝ : k ∈ univ  ⊢ -2 * ((a + s) * 1) * (ge a b s) x + -2 * ((a + s) * (x.1.ofLp k + 0 * 1) - s * x.2.ofLp k) * (-2 * ((a + s) * x.1.ofLp k - s * x.2.ofLp k) * (ge a b s) x) = (4 * ((a + s) * x.1.ofLp k - s * x.2.ofLp k) ^ 2 - 2 * (a + s)) * (ge a b s) x -/ ring)
lemma Lk_ge {a b s} (p : 0 < a) (q : 0 < b) (r : 0 ≤ s) (x) : Lk (ge a b s) x = qp (1.5*(a+b+s+s)) (s*(b-a)-a*a) (s*(a-b)-b*b) (-s*(a+b+s+s)) x * ge a b s x := by
  have : ge b a s (x.2,x.1) = ge a b s x := by rw [← sw_ap, sw_ge]
  simp only [Lk_eq, smul_ap, add_ap, sw_ap, sw_ge, LX_ge p q r, LX_ge q p r, this, Fin.sum_univ_three, qp, nsq, PiLp.sub_apply]; ring
open UniformSpace in
lemma exBt : ∃ B : O → O → K →L[ℝ] K →L[ℝ] ℝ, (∀ b c f g, B b c f g = B c b g f) ∧ ∀ b c f t g, Act c f t → B b c f g = ⟪tn b t, g⟫ := by
  have this (b : O) : ∃ L : K →L[ℝ] Completion O, ∀ f (v : O), ⟪L f, (v : Completion O)⟫ = ⟪f, tn b v⟫ :=
    ⟨ContinuousLinearMap.adjoint (tL b).completion ∘L Completion.toComplL, fun f v => by
      --> b : O;  f : K;  v : O
      --> ⊢ ⟪(ContinuousLinearMap.adjoint (tL b).completion ∘SL Completion.toComplL) f, ↑v⟫ = ⟪f, (tn b) v⟫
      rw [ContinuousLinearMap.comp_apply, ContinuousLinearMap.adjoint_inner_left, ContinuousLinearMap.completion_apply_coe]; /-> ⊢ ⟪Completion.toComplL f, ↑((tL b) v)⟫ = ⟪f, (tn b) v⟫ -/ exact Completion.inner_coe ..⟩
  choose L h using this
  --> L : O → K →L[ℝ] Completion O;  h : ∀ (b : O) (f : K) (v : O), ⟪(L b) f, ↑v⟫ = ⟪f, (tn b) v⟫
  refine ⟨fun b c => ContinuousLinearMap.bilinearComp (innerSL ℝ : Completion O →L[ℝ] Completion O →L[ℝ] ℝ) (L c) (L b), fun b c f g => real_inner_comm (L b g) (L c f), fun b c f t g a => ?_⟩
  --> b c : O;  f : K;  t : O;  g : K;  a : Act c f t
  --> ⊢ (((fun b c => (innerSL ℝ).bilinearComp (L c) (L b)) b c) f) g = ⟪(tn b) t, g⟫
  have : L c f = t := ext_inner_right ℝ fun v => Completion.induction_on v (isClosed_eq (by fun_prop) (by fun_prop)) fun v => by rw [h, a, Completion.inner_coe]
  change ⟪L c f, L b g⟫ = _
  --> ⊢ ⟪(L c) f, (L b) g⟫ = ⟪(tn b) t, g⟫
  rw [this, real_inner_comm, h, real_inner_comm]
end HF
namespace HF
open Numerics
macro "sc" : tactic => `(tactic| refine Finset.sum_congr rfl fun _ _ => ?_)
lemma pos_p (x) : 0 < pos x := by unfold pos; split_ifs; assumption; simp
lemma r3_eq : r3 = rr := rfl
lemma cp_eq : cp = pp := rfl
lemma tri (n) (f : ℕ → ℕ → ℝ) (h : ∀ i j, f i j = f j i) : ∑ i ∈ range n, ∑ j ∈ range n, f i j = ∑ i ∈ range n, ∑ j ∈ range (i+1), wt i j * f i j := by
  induction n with
  | zero => simp
  | succ n ih =>
    rw [sum_range_succ (fun i => ∑ j ∈ range (i+1), _), ← ih]; simp only [sum_range_succ, sum_add_distrib]
    rw [sum_congr rfl (f := fun j => wt n j * f n j) (g := fun j => 2*f n j) fun j k => by simp [wt, (mem_range.1 k).ne']]
    simp [← mul_sum, h _ n, wt]; ring
lemma aa_p (z o i) : 0 < aa z o i := pos_p _
lemma ss_p (z i) : 0 ≤ ss z i := abs_nonneg _
lemma ex_p (l a) : 0 < ex l a := pos_p _
lemma es_p (k) : 0 < es k := pos_p _
lemma ws_p (k) : 0 ≤ ws k := by unfold ws; split_ifs; /-> h✝ : k < nW  ⊢ 0 ≤ es k -/ exacts [(es_p k).le, le_rfl]
lemma Gw_s (s f g) : ⟪Gw s f, g⟫ = ⟪Gw s g, f⟫ := ip_c fun x => by simp [Gw]; /-> ⊢ ga |s| 0 (x.1 - x.2) * f x * g x = ga |s| 0 (x.1 - x.2) * g x * f x -/ ring
lemma Gw_ge {t s} (h : 0 ≤ t) (k : 0 ≤ s) (a b) : Gw t (ge a b s) = ge a b (t+s) := by ext; /-> x✝ : E × E  ⊢ ((Gw t) (ge a b s)) x✝ = (ge a b (t + s)) x✝ -/ simp [ge, Gw_ap, h, k, add_nonneg h k, ga_add, mul_assoc]
def WW (o n : ℕ) : K →ₗ[ℝ] K := ∑ k ∈ range n, ec (o+k) • Gw (es (o+k))
lemma WW_s (o n f g) : ⟪WW o n f, g⟫ = ⟪WW o n g, f⟫ := by simp [WW, sum_inner, real_inner_smul_left, Gw_s _ f]
lemma WW_ap (o n f x) : pw (WW o n f) f x = (∑ k ∈ range n, ec (o+k) * exp (-es (o+k)*‖R2.p x‖^2)) * f x^2 := by
  simp only [pw_ap, WW, LinearMap.sum_apply, sum_ap, sum_mul]; sc; simp [Gw_ap (es_p _).le, ga, R2]; /-> x✝ : x✝¹ ∈ range n  ⊢ ec (o + x✝¹) * (rexp (-(es (o + x✝¹) * ‖x.1 - x.2‖ ^ 2)) * f x) * f x = ec (o + x✝¹) * rexp (-(es (o + x✝¹) * ‖x.1 - x.2‖ ^ 2)) * f x ^ 2 -/ ring
def Lo (z : ℕ) : K →ₗ[ℝ] K := ep z • Lk + ∑ k ∈ range (nW+1), wc z k • Gw (ws k)
lemma Lo_eq (z f) : Lo z f = ep z • Lk f + (ka z • f - (1/2:ℝ) • WW 0 nW f) := by
  have : Gw 0 f = f := by ext; /-> x✝ : E × E  ⊢ ((Gw 0) f) x✝ = f x✝ -/ simp [Gw, ga]
  simp only [Lo, WW, LinearMap.add_apply, LinearMap.smul_apply, LinearMap.sum_apply]; congr 1
  --> ⊢ ∑ x ∈ range (nW + 1), wc z x • (Gw (ws x)) f = ka z • f - (1 / 2) • ∑ x ∈ range nW, ec (0 + x) • (Gw (es (0 + x))) f
  rw [sum_range_succ, add_comm, sub_eq_add_neg, smul_sum, ← sum_neg_distrib]; congr 1; /-> ⊢ wc z nW • (Gw (ws nW)) f = ka z • f -/ simp [wc, ws, this]
  --> ⊢ ∑ x ∈ range nW, wc z x • (Gw (ws x)) f = ∑ x ∈ range nW, -((1 / 2) • ec (0 + x) • (Gw (es (0 + x))) f)
  refine sum_congr rfl fun k h => ?_; simp only [wc, ws, if_pos (mem_range.1 h), zero_add]; /-> k : ℕ;  h : k ∈ range nW  ⊢ (-ec k / 2) • (Gw (es k)) f = -((1 / 2) • ec k • (Gw (es k)) f) -/ module
lemma Lo_s (z f g) : ⟪Lo z f, g⟫ = ⟪Lo z g, f⟫ := by
  simp only [Lo_eq, inner_add_left, inner_sub_left, real_inner_smul_left, Lk_ip, WW_s _ _ f, TX_c f, TX_c (sw f), real_inner_comm f g]
lemma Lo_sw (z f) : Lo z (sw f) = sw (Lo z f) := by simp [Lo, sw_Gw, Lk_eq, add_comm]
lemma Lo_ge (z a b) {s} (r : 0 ≤ s) : Lo z (ge a b s) = ep z • Lk (ge a b s) + ∑ k ∈ range (nW+1), wc z k • ge a b (ws k+s) := by simp [Lo, Gw_ge (ws_p _) r]
section
variable {a b s A B S : ℝ} (p : 0 < a) (q : 0 < b) (r : 0 ≤ s) (P : 0 < A) (Q : 0 < B) (R : 0 ≤ S)
include p q r P Q R
lemma gm2 (p0 pa pb ps q0 qa qb qs : ℝ) (f g : K) (h : ∀ x, f x = qp p0 pa pb ps x * ge a b s x) (k : ∀ x, g x = qp q0 qa qb qs x * ge A B S x) :
    ⟪f,g⟫ = m2 p0 pa pb ps q0 qa qb qs (a+A) (b+B) (s+S) :=
  gmom (add_pos p P) (add_pos q Q) (add_nonneg r R) _ _ _ _ _ _ _ _ (pw f g) fun x => by
    --> ⊢ ((pw f) g) x = qp p0 pa pb ps x * qp q0 qa qb qs x * (ge (a + A) (b + B) (s + S)) x
    simp only [pw_ap, h, k, ge_ap p q r, ge_ap P Q R, ge_ap (add_pos p P) (add_pos q Q) (add_nonneg r R), ga_add]; /-> ⊢ qp p0 pa pb ps x * (ga s 0 (x.1 - x.2) * (ga a 0 x.1 * ga b 0 x.2)) * (qp q0 qa qb qs x * (ga S 0 (x.1 - x.2) * (ga A 0 x.1 * ga B 0 x.2))) = qp p0 pa pb ps x * qp q0 qa qb qs x * (ga s 0 (x.1 - x.2) * ga S 0 (x.1 - x.2) * (ga a 0 x.1 * ga A 0 x.1 * (ga b 0 x.2 * ga B 0 x.2))) -/ ring
lemma ip_gg : ⟪ge a b s, ge A B S⟫ = ov (a+A) (b+B) (s+S) := by
  rw [gm2 p q r P Q R 1 0 0 0 1 0 0 0 _ _ (by simp [qp]) (by simp [qp])]; /-> ⊢ m2 1 0 0 0 1 0 0 0 (a + A) (b + B) (s + S) = ov (a + A) (b + B) (s + S) -/ simp [m2, ov]
lemma ip_kg : ⟪Lk (ge a b s), ge A B S⟫ = m2 (k0 a b s) (k1 a b s) (k1 b a s) (k2 a b s) 1 0 0 0 (a+A) (b+B) (s+S) :=
  gm2 p q r P Q R _ _ _ _ _ _ _ _ _ _ (Lk_ge p q r) (by simp [qp])
lemma ip_ll (z) : ⟪Lo z (ge a b s), Lo z (ge A B S)⟫ = LL z a b s A B S := by
  have w (k) := add_nonneg (ws_p k) r
  --> w : ∀ (k : ℕ), 0 ≤ ws k + s
  have W (k) := add_nonneg (ws_p k) R
  --> W : ∀ (k : ℕ), 0 ≤ ws k + S
  have e : ⟪∑ k ∈ range (nW+1), wc z k • ge a b (ws k+s), ∑ k ∈ range (nW+1), wc z k • ge A B (ws k+S)⟫ = ww z ((a+A)*(b+B)+(s+S)*(a+A+(b+B))) (a+A+(b+B)) := by
    rw [isum]; simp only [mul_sum, ip_gg p q (w _) P Q (W _)]
    --> ⊢ ∑ x ∈ range (nW + 1), ∑ i ∈ range (nW + 1), wc z x * (wc z i * ov (a + A) (b + B) (ws x + s + (ws i + S))) = …
    rw [tri _ _ fun i j => by ring_nf, ww]; sc; sc; simp only [ov, w2c, w2s]; /-> x✝² : x✝³ ∈ range (nW + 1);  x✝ : x✝¹ ∈ range (x✝³ + 1)  ⊢ wt x✝³ x✝¹ * (wc z x✝³ * (wc z x✝¹ * (cp * cp * r3 ((a + A) * (b + B) + (ws x✝³ + s + (ws x✝¹ + S)) * (a + A + (b + B)))))) = wt x✝³ x✝¹ * (wc z x✝³ * wc z x✝¹) * (cp * cp) * r3 ((a + A) * (b + B) + (s + S) * (a + A + (b + B)) + (a + A + (b + B)) * (ws x✝³ + ws x✝¹)) -/ ring_nf
  rw [Lo_ge _ _ _ r, Lo_ge _ _ _ R, inner_add_left, inner_add_right, inner_add_right, e, real_inner_comm _ (∑ k ∈ _, _)]
  --> ⊢ ⟪ep z • Lk (ge a b s), ep z • Lk (ge A B S)⟫ + ⟪ep z • Lk (ge a b s), ∑ k ∈ range (nW + 1), wc z k • ge A B (ws k + S)⟫ + (⟪ep z • Lk (ge A B S), ∑ k ∈ range (nW + 1), wc z k • ge a b (ws k + s)⟫ + ww z ((a + A) * (b + B) + (s + S) * (a + A + (b + B))) (a + A + (b + B))) = LL z a b s A B S
  simp only [real_inner_smul_left]
  --> ⊢ ep z * ⟪Lk (ge a b s), ep z • Lk (ge A B S)⟫ + ep z * ⟪Lk (ge a b s), …⟫ + (ep z * ⟪Lk (ge A B S), …⟫ + …) = LL z a b s A B S
  simp only [inner_sum, real_inner_smul_right, ip_kg p q r P Q (W _), ip_kg P Q R p q (w _), gm2 p q r P Q R _ _ _ _ _ _ _ _ _ _ (Lk_ge p q r) (Lk_ge P Q R), LL, kw, k0, k1, k2]; ring
end
def gh (z : ℕ) := ∑ i ∈ range (nG z), gc z i • ge (aa z 0 i) (aa z 1 i) (ss z i)
def GG (z : ℕ) := gh z + sw (gh z)
lemma GG_sw (z) : sw (GG z) = GG z := by simp [GG, add_comm]
lemma GG_eq (z) : GG z = ∑ i ∈ range (nG z), gc z i • (ge (aa z 0 i) (aa z 1 i) (ss z i) + ge (aa z 1 i) (aa z 0 i) (ss z i)) := by simp [GG, gh, sw_ge, sum_add_distrib]
lemma GG_clo (z) : GG z ∈ Clo (TV ⊤) := GG_eq z ▸ sum_mem fun _ _ => Submodule.smul_mem _ _ (ge_clo (aa_p ..) (aa_p ..) (ss_p ..))
lemma gg_eq (t z) (L M : K →ₗ[ℝ] K) (s : ∀ f g, ⟪L f, M g⟫ = ⟪L g, M f⟫) (l : ∀ f, L (sw f) = sw (L f)) (m : ∀ f, M (sw f) = sw (M f))
    (h : ∀ {a b s A B S}, 0 < a → 0 < b → 0 ≤ s → 0 < A → 0 < B → 0 ≤ S → ⟪L (ge a b s), M (ge A B S)⟫ = gf t z a b s A B S) : ⟪L (GG z), M (GG z)⟫ = gg t z := by
  simp only [GG_eq, map_sum, map_smul]; rw [isum]; simp only [mul_sum]
  --> ⊢ ∑ x ∈ range (nG z), ∑ i ∈ range (nG z), gc z x * (gc z i * ⟪L (ge (aa z 0 x) (aa z 1 x) (ss z x) + ge (aa z 1 x) (aa z 0 x) (ss z x)), M (ge (aa z 0 i) (aa z 1 i) (ss z i) + ge (aa z 1 i) (aa z 0 i) (ss z i))⟫) = gg t z
  rw [tri _ _ fun i j => by rw [s]; ring, gg]; sc; sc
  --> x✝² : x✝³ ∈ range (nG z);  x✝ : x✝¹ ∈ range (x✝³ + 1)  ⊢ (long)
  simp only [← h (aa_p ..) (aa_p ..) (ss_p ..) (aa_p ..) (aa_p ..) (ss_p ..), ← sw_ge (aa z 0 _) (aa z 1 _), map_add, l, m, inner_add_left, inner_add_right, ip_sw, sw_sw]; ring
lemma gg0 (z) : ⟪Lo z (GG z), Lo z (GG z)⟫ = gg 0 z := gg_eq _ _ _ _ (fun _ _ => real_inner_comm ..) (Lo_sw z) (Lo_sw z) fun p q r P Q R => by simp [gf, ip_ll p q r P Q R]
lemma gg1 (z) : ⟪GG z, GG z⟫ = gg 1 z := gg_eq _ _ .id .id (fun _ _ => real_inner_comm ..) (by simp) (by simp) fun p q r P Q R => by simp [gf, ip_gg p q r P Q R]
lemma gg2 (z) : ⟪Lo z (GG z), GG z⟫ = gg 2 z := gg_eq _ _ _ .id (Lo_s z) (Lo_sw z) (by simp) fun p q r P Q R => by
  --> ⊢ ⟪(Lo z) (ge a✝ b✝ s✝), LinearMap.id (ge A✝ B✝ S✝)⟫ = gf 2 z a✝ b✝ s✝ A✝ B✝ S✝
  simp [gf, Lo_ge _ _ _ r, inner_add_left, sum_inner, real_inner_smul_left, ip_kg p q r P Q R, ip_gg p q (add_nonneg (ws_p _) r) P Q R]
lemma gg3 (z) : ⟪WW nW nE (GG z), GG z⟫ = gg 3 z := gg_eq _ _ _ .id (WW_s _ _) (by simp [WW, sw_Gw]) (by simp) fun p q r P Q R => by
  --> ⊢ ⟪(WW nW nE) (ge a✝ b✝ s✝), LinearMap.id (ge A✝ B✝ S✝)⟫ = gf 3 z a✝ b✝ s✝ A✝ B✝ S✝
  simp [gf, WW, Gw_ge (es_p _).le r, sum_inner, real_inner_smul_left, ip_gg p q (add_nonneg (es_p _).le r) P Q R]
def fi (l m a : ℕ) := Ph l m (ex l a)
abbrev M3 := ℕ → ℕ → ℕ → ℝ
def TK (r : ℕ → ℕ → ℕ → O) : K := ∑ l ∈ range 5, ∑ m ∈ range (2*l+1), ∑ a ∈ range (nr l), tn (fi l m a) (r l m a)
def TB (k : M3) (r : ℕ → ℕ → ℕ → O) := TK fun l m a => ∑ b ∈ range (nr l), k l a b • r l m b
def FK (k : M3) := TB k fi
lemma TB_ip (k r x) : ⟪TB k r, x⟫ = ∑ l ∈ range 5, ∑ m ∈ range (2*l+1), ∑ a ∈ range (nr l), ∑ b ∈ range (nr l), k l a b * ⟪tn (fi l m a) (r l m b), x⟫ := by
  simp only [TB, TK, map_sum, map_smul, sum_inner, real_inner_smul_left]
lemma s_lm {f : ℕ → ℕ → ℝ} {g : ℕ → ℝ} (h : ∀ l < 5, ∀ m < 2*l+1, f l m = g l) : ∑ l ∈ range 5, ∑ m ∈ range (2*l+1), f l m = ∑ l ∈ range 5, ((2*l+1:ℕ):ℝ) * g l :=
  sum_congr rfl fun l a => by rw [sum_congr rfl fun m b => h l (mem_range.1 a) m (mem_range.1 b)]; /-> ⊢ ∑ m ∈ range (2 * l + 1), g l = ↑(2 * l + 1) * g l -/ simp
def Pr (x : K) (F : M3) := ∀ l < 5, ∀ m < 2*l+1, ∀ a b, ⟪tn (fi l m a) (fi l m b), x⟫ = F l a b
lemma Pr.ip {x F} (h : Pr x F) (k) : ⟪FK k, x⟫ = ∑ l ∈ range 5, ((2*l+1:ℕ):ℝ) * ∑ a ∈ range (nr l), ∑ b ∈ range (nr l), k l a b * F l a b := by
  rw [FK, TB_ip]; /-> ⊢ ∑ l ∈ range 5, ∑ m ∈ range (2 * l + 1), ∑ a ∈ range (nr l), ∑ b ∈ range (nr l), k l a b * ⟪(tn (fi l m a)) (fi l m b), x⟫ = … -/ exact s_lm fun l a m b => by simp only [h l a m b]
lemma Pr.sym {x F} (h : Pr x F) : Pr (x+sw x) fun l a b => F l a b + F l b a := fun l p m q a b => by rw [inner_add_right, ← ip_sw, sw_tn, h l p m q, h l p m q]
section
variable {l m : ℕ} (h : l < 5) (k : m < 2*l+1)
include h k
lemma ip_so {a b} (p : 0 < a) (q : 0 < b) : ⟪Ph l m a, Ph l m b⟫ = so l (a+b) := by rw [ip_Ph h k h k p q, if_pos ⟨rfl,rfl⟩]; /-> ⊢ pp * rr (a + b) / (a + b) ^ l = so l (a + b) -/ rfl
lemma ip_fi (a b) : ⟪fi l m a, fi l m b⟫ = SO l a b := ip_so h k (ex_p ..) (ex_p ..)
lemma tn_TK (a v r) : ⟪tn (fi l m a) v, TK r⟫ = ∑ c ∈ range (nr l), SO l a c * ⟪v, r l m c⟫ := by
  simp only [TK, inner_sum, ip_tn]
  --> ⊢ ∑ x ∈ range 5, ∑ x_1 ∈ range (2 * x + 1), ∑ x_2 ∈ range (nr x), ⟪fi l m a, fi x x_1 x_2⟫ * ⟪v, r x x_1 x_2⟫ = …
  rw [sum_eq_single_of_mem l (mem_range.2 h), sum_eq_single_of_mem m (mem_range.2 k)]
  --> ⊢ ∑ x ∈ range (nr l), ⟪fi l m a, fi l m x⟫ * ⟪v, r l m x⟫ = ∑ c ∈ range (nr l), SO l a c * ⟪v, r l m c⟫
  · simp only [ip_fi h k]
  --> ⊢ ∀ b ∈ range (2 * l + 1), b ≠ m → ∑ x ∈ range (nr l), ⟪fi l m a, fi l b x⟫ * ⟪v, r l b x⟫ = 0
  · intro m' p n; /-> m' : ℕ;  p : m' ∈ range (2 * l + 1);  n : m' ≠ m  ⊢ ∑ x ∈ range (nr l), ⟪fi l m a, fi l m' x⟫ * ⟪v, r l m' x⟫ = 0 -/ simp [fi, ip_Ph h k h (mem_range.1 p) (ex_p ..) (ex_p ..), n.symm]
  --> ⊢ ∀ b ∈ range 5, b ≠ l → ∑ x ∈ range (2 * b + 1), ∑ x_1 ∈ range (nr b), ⟪fi l m a, fi b x x_1⟫ * ⟪v, r b x x_1⟫ = 0
  · exact fun l' q n => sum_eq_zero fun m' p => by simp [fi, ip_Ph h k (mem_range.1 q) (mem_range.1 p) (ex_p ..) (ex_p ..), n.symm]
lemma ip_pj {x y a b s} (hx : 0 < x) (hy : 0 < y) (p : 0 < a) (q : 0 < b) (r : 0 ≤ s) : ⟪tn (Ph l m x) (Ph l m y), ge a b s⟫ = pj l x y a b s := by
  rw [real_inner_comm, act_ge h k hx p q r, real_inner_smul_left, ip_so h k (by positivity) hy]; /-> ⊢ pp * rr (x + a + s) * (s / (x + a + s)) ^ l * so l (b + s * (x + a) / (x + a + s) + y) = pj l x y a b s -/ rfl
lemma ip_pd {x y a b s} (hx : 0 < x) (hy : 0 < y) (p : 0 < a) (q : 0 < b) (r : 0 ≤ s) : ⟪tn (Ph l m y) (Ph l m x), LX (ge b a s)⟫ = -4 * pd l x y a b s := by
  rw [ip_LX, ← LX_ip, LX_tn, ← sw_ge, ← ip_sw, sw_tn, real_inner_comm, act_ge h k hx p q r, real_inner_smul_left, ip_LPh h k (by positivity) hy, ip_so h k (by positivity) hy]
  --> ⊢ pp * rr (x + a + s) * (s / (x + a + s)) ^ l * (-(4 * ↑l + 6) * ((b + s * (x + a) / (x + a + s)) * y / (b + s * (x + a) / (x + a + s) + y)) * so l (b + s * (x + a) / (x + a + s) + y)) = -4 * pd l x y a b s
  simp only [pd, pj, cf, ce, cp_eq, r3_eq]; /-> ⊢ … = -4 * ((↑l + 1.5) * ((b + s * (x + a) / (x + a + s)) * y / (b + s * (x + a) / (x + a + s) + y)) * (pp * rr (x + a + s) * (s / (x + a + s)) ^ l * so l (b + s * (x + a) / (x + a + s) + y))) -/ ring
end
lemma FF_eq (t) : ⟪FK (KK t), FK (KK t)⟫ = FF t := Pr.ip (fun l p m q a b => by
  --> ⊢ ⟪(tn (fi l m a)) (fi l m b), FK (KK t)⟫ = ∑ c ∈ range (nr l), ∑ d ∈ range (nr l), KK t l c d * (SO l a c * SO l b d)
  simp only [FK, TB, tn_TK p q, inner_sum, real_inner_smul_right, ip_fi p q, mul_sum]; sc; sc; ring) _
lemma Pr_G (z) : Pr (GG z) (Cg z) := Pr.sym (F := Ch z) fun l p m q a b => by
  --> ⊢ ⟪(tn (fi l m a)) (fi l m b), gh z⟫ = Ch z l a b
  simp only [gh, inner_sum, real_inner_smul_right, fi, ip_pj p q (ex_p ..) (ex_p ..) (aa_p ..) (aa_p ..) (ss_p ..), Ch]
lemma pf_eq (z l) {x y a b s} (hx : 0 < x) (hy : 0 < y) (p : 0 < a) (q : 0 < b) (r : 0 ≤ s) :
    pf z l ((x+a)*(y+b)+s*(x+a+y+b)) (x+a+y+b) s = ∑ k ∈ range (nW+1), wc z k * pj l x y a b (ws k+s) := by
  rw [pf, mul_sum]; refine sum_congr rfl fun k _ => ?_
  --> k : ℕ;  x✝ : k ∈ range (nW + 1)
  --> ⊢ cq * (wc z k * zt l ((ws k + s) ^ l) ((x + a) * (y + b) + s * (x + a + y + b) + (x + a + y + b) * ws k)) = wc z k * pj l x y a b (ws k + s)
  have := ws_p k
  --> this : 0 ≤ ws k
  have t : 0 < x+a+(ws k+s) := by positivity
  rw [show (x+a)*(y+b)+s*(x+a+y+b)+(x+a+y+b)*ws k = (x+a+(ws k+s))*(ce (x+a) b (ws k+s)+y) by unfold ce; field_simp; /-> ⊢ … = b * (x + a + (ws k + s)) + (x + a) * (ws k + s) + y * (x + a + (ws k + s)) -/ ring]
  --> ⊢ cq * (wc z k * zt l ((ws k + s) ^ l) ((x + a + (ws k + s)) * (ce (x + a) b (ws k + s) + y))) = wc z k * pj l x y a b (ws k + s)
  simp only [zt, pj, cf, so, r3, cq, sqrt_mul t.le]
  --> ⊢ cp * cp * (wc z k * ((ws k + s) ^ l / (… ^ (l + 1) * (√(x + a + (ws k + s)) * √(ce (x + a) b (ws k + s) + y))))) = wc z k * (cp * (1 / ((x + a + (ws k + s)) * √(x + a + (ws k + s)))) * ((ws k + s) / (x + a + (ws k + s))) ^ l * (cp * (1 / ((ce (x + a) b (ws k + s) + y) * √(ce (x + a) b (ws k + s) + y))) / (ce (x + a) b (ws k + s) + y) ^ l))
  generalize ce _ _ _ + y = u; generalize x+a+(ws k+s) = v; generalize ws k+s = w; /-> u v w : ℝ  ⊢ cp * cp * (wc z k * (w ^ l / ((v * u) ^ (l + 1) * (√v * √u)))) = wc z k * (cp * (1 / (v * √v)) * (w / v) ^ l * (cp * (1 / (u * √u)) / u ^ l)) -/ ring
lemma Pr_L (z) : Pr (Lo z (GG z)) fun l a b => Lh z l a b + Lh z l b a := by
  rw [GG, map_add, Lo_sw]; refine Pr.sym fun l p m q a b => ?_
  --> l : ℕ;  p : l < 5;  m : ℕ;  q : m < 2 * l + 1;  a b : ℕ
  --> ⊢ ⟪(tn (fi l m a)) (fi l m b), (Lo z) (gh z)⟫ = Lh z l a b
  simp only [gh, map_sum, map_smul, Lo_ge _ _ _ (ss_p ..), Lk_eq, inner_add_right, ← ip_sw, sw_tn, sw_ge, inner_sum, real_inner_smul_right, fi, ip_pj p q (ex_p ..) (ex_p ..) (aa_p ..) (aa_p ..) (add_nonneg (ws_p _) (ss_p ..)), ip_pd p q (ex_p ..) (ex_p ..) (aa_p ..) (aa_p ..) (ss_p ..), Lh, pl, pf_eq _ _ (ex_p ..) (ex_p ..) (aa_p ..) (aa_p ..) (ss_p ..)]; sc; /-> x✝ : x✝¹ ∈ range (nG z)  ⊢ (long) -/ ring
lemma nsub {V} [NormedAddCommGroup V] [InnerProductSpace ℝ V] (x y : V) : ‖x-y‖ = √(⟪x,x⟫-2*⟪y,x⟫+⟪y,y⟫) := by
  rw [norm_eq_sqrt_real_inner, real_inner_sub_sub_self, real_inner_comm x y]
def tt (z l m a : ℕ) : O := ∑ o ∈ range 2, ∑ i ∈ range (nG z), CF z l a o i • Ph l m (CE z l a o i)
def ty (z l m a : ℕ) : O := tt z l m a - ∑ c ∈ range (nr l), YY z l a c • fi l m c
lemma CE_p (z l a o i) : 0 < CE z l a o i := by
  have := aa_p z o i; have := aa_p z (1-o) i; have := ss_p z i; have := ex_p l a; unfold CE ce; /-> this✝² : 0 < aa z o i;  this✝¹ : 0 < aa z (1 - o) i;  this✝ : 0 ≤ ss z i;  this : 0 < ex l a  ⊢ 0 < aa z (1 - o) i + ss z i * (ex l a + aa z o i) / (ex l a + aa z o i + ss z i) -/ positivity
lemma BB_s (l a b) : BB l a b = BB l b a := by simp only [BB, max_comm, min_comm]
lemma BB_c {l a b} {x y : ℝ} (h : a < nb l → b < nb l → x = y) : BB l a b * x = BB l a b * y := by
  unfold BB; split_ifs with k; rw [h (by omega) (by omega)]; /-> k : ¬max a b < nb l  ⊢ 0 * x = 0 * y -/ simp
section
variable {l m : ℕ} (h : l < 5) (k : m < 2*l+1)
include h k
lemma act_G (z a) : Act (fi l m a) (GG z) (tt z l m a) := by
  intro v
  --> v : O  ⊢ ⟪GG z, (tn (fi l m a)) v⟫ = ⟪tt z l m a, v⟫
  simp only [GG_eq, tt, sum_range_succ, sum_range_zero, zero_add, ← sum_add_distrib, sum_inner, real_inner_smul_left, inner_add_left, fi, act_ge h k (ex_p ..) (aa_p ..) (aa_p ..) (ss_p ..) v, CF, CE, cf, ce, cp_eq, r3_eq, Nat.sub_self, Nat.sub_zero, mul_add (gc ..), mul_assoc]
lemma tt_fi (z a b) : ⟪tt z l m a, fi l m b⟫ = Cg z l a b := by rw [← act_G h k, real_inner_comm, Pr_G z l h m k]
lemma tt_tt (z) {a b} (p : a < nb l) (q : b < nb l) : ⟪tt z l m a, tt z l m b⟫ = ZZ z l a b := by
  have this (a b) (p : a < nb l) (q : b ≤ a) : ⟪tt z l m a, tt z l m b⟫ = Zh z l a b := by
    rw [Zh, if_pos ⟨p,q⟩]; simp only [tt, sum_inner]; sc; sc
    --> x✝² : x✝³ ∈ range 2;  x✝ : x✝¹ ∈ range (nG z)
    --> ⊢ ⟪CF z l a x✝³ x✝¹ • Ph l m (CE z l a x✝³ x✝¹), ∑ o ∈ range 2, ∑ i ∈ range (nG z), CF z l b o i • Ph l m (CE z l b o i)⟫ = CF z l a x✝³ x✝¹ * cp * ∑ p ∈ range 2, ∑ j ∈ range (nG z), zt l (CF z l b p j) (CE z l a x✝³ x✝¹ + CE z l b p j)
    simp only [inner_sum, real_inner_smul_left, real_inner_smul_right, ip_so h k (CE_p ..) (CE_p ..), mul_sum]; sc; sc
    --> x✝⁶ : x✝⁷ ∈ range 2;  x✝⁴ : x✝⁵ ∈ range (nG z)
    --> ⊢ CF z l b x✝³ x✝¹ * (CF z l a x✝⁷ x✝⁵ * so l (CE z l a x✝⁷ x✝⁵ + CE z l b x✝³ x✝¹)) = CF z l a x✝⁷ x✝⁵ * cp * zt l (CF z l b x✝³ x✝¹) (CE z l a x✝⁷ x✝⁵ + CE z l b x✝³ x✝¹)
    generalize CE z l a _ _ + _ = x; simp only [so, zt, r3]; /-> x : ℝ  ⊢ CF z l b x✝³ x✝¹ * (CF z l a x✝⁷ x✝⁵ * (cp * (1 / (x * √x)) / x ^ l)) = CF z l a x✝⁷ x✝⁵ * cp * (CF z l b x✝³ x✝¹ / (x ^ (l + 1) * √x)) -/ ring
  unfold ZZ; split_ifs with c; exact this _ _ p c; /-> c : ¬b ≤ a  ⊢ ⟪tt z l m a, tt z l m b⟫ = Zh z l b a -/ rw [real_inner_comm, this _ _ q (by omega)]
lemma ty_ty (z) {a b} (p : a < nb l) (q : b < nb l) : ⟪ty z l m a, ty z l m b⟫ = RR z l a b := by
  rw [ty, inner_sub_left, real_inner_comm _ (∑ c ∈ _, _), inner_sum]; simp only [real_inner_smul_right]
  --> ⊢ ⟪tt z l m a, ty z l m b⟫ - ∑ x ∈ range (nr l), YY z l a x * ⟪ty z l m b, fi l m x⟫ = RR z l a b
  simp only [ty, inner_sub_left, inner_sub_right, inner_sum, sum_inner, real_inner_smul_left, real_inner_smul_right, tt_tt h k z p q, tt_fi h k, ip_fi h k, RR]
end
lemma res2_eq (z) : ‖TB BB (ty z)‖ = √(res2 z) := by
  rw [norm_eq_sqrt_real_inner, TB]; congr 1; nth_rw 1 [TK]; simp only [sum_inner]
  --> ⊢ ∑ x ∈ range 5, ∑ x_1 ∈ range (2 * x + 1), ∑ i ∈ range (nr x), ⟪(tn (fi x x_1 i)) (∑ b ∈ range (nr x), BB x i b • ty z x x_1 b), TK fun l m a => ∑ b ∈ range (nr l), BB l a b • ty z l m b⟫ = res2 z
  refine s_lm fun l p m q => ?_
  --> l : ℕ;  p : l < 5;  m : ℕ;  q : m < 2 * l + 1
  --> ⊢ ∑ i ∈ range (nr l), ⟪(tn (fi l m i)) (∑ b ∈ range (nr l), BB l i b • ty z l m b), …⟫ = ∑ a ∈ range (nr l), ∑ b ∈ range (nr l), SO l a b * ∑ c ∈ range (nr l), BB l a c * ∑ d ∈ range (nr l), BB l b d * RR z l c d
  sc; rw [tn_TK p q]; sc; rw [isum]; congr 1; sc; refine BB_c fun _ a => ?_; sc; /-> x✝⁷ : x✝⁸ ∈ range (nr l);  x✝⁵ : x✝⁶ ∈ range (nr l);  x✝³ : x✝⁴ ∈ range (nr l);  x✝² : x✝⁸ < nb l;  a : x✝⁴ < nb l;  x✝ : x✝¹ ∈ range (nr l)  ⊢ BB l x✝⁶ x✝¹ * ⟪ty z l m x✝⁴, ty z l m x✝¹⟫ = BB l x✝⁶ x✝¹ * RR z l x✝⁴ x✝¹ -/ exact BB_c fun _ b => ty_ty p q z a b
def Bt := exBt.choose
def Bf : K →L[ℝ] K →L[ℝ] ℝ := ∑ l ∈ range 5, ∑ m ∈ range (2*l+1), ∑ a ∈ range (nr l), ∑ b ∈ range (nr l), BB l a b • Bt (fi l m a) (fi l m b)
lemma Bf_eq (f g) : Bf f g = ∑ l ∈ range 5, ∑ m ∈ range (2*l+1), ∑ a ∈ range (nr l), ∑ b ∈ range (nr l), BB l a b * Bt (fi l m a) (fi l m b) f g := by simp [Bf]
lemma Bf_s (f g) : Bf f g = Bf g f := by rw [Bf_eq, Bf_eq]; sc; sc; rw [sum_comm]; sc; sc; /-> x✝⁷ : ℕ;  x✝⁶ : x✝⁷ ∈ range 5;  x✝⁵ : ℕ;  x✝⁴ : x✝⁵ ∈ range (2 * x✝⁷ + 1);  x✝³ : ℕ;  x✝² : x✝³ ∈ range (nr x✝⁷);  x✝¹ : ℕ;  x✝ : x✝¹ ∈ range (nr x✝⁷)  ⊢ BB x✝⁷ x✝¹ x✝³ * ((Bt (fi x✝⁷ x✝⁵ x✝¹) (fi x✝⁷ x✝⁵ x✝³)) f) g = BB x✝⁷ x✝³ x✝¹ * ((Bt (fi x✝⁷ x✝⁵ x✝³) (fi x✝⁷ x✝⁵ x✝¹)) g) f -/ rw [BB_s, Bt, exBt.choose_spec.1]
lemma Bf_act {f} {t : ℕ → ℕ → ℕ → O} (h : ∀ l < 5, ∀ m < 2*l+1, ∀ a, Act (fi l m a) f (t l m a)) (g) : Bf f g = ⟪TB BB t, g⟫ := by
  rw [Bf_eq, TB_ip]; refine sum_congr rfl fun l p => sum_congr rfl fun m q => ?_; sc; sc
  --> l : ℕ;  p : l ∈ range 5;  m : ℕ;  q : m ∈ range (2 * l + 1);  x✝³ : ℕ;  x✝² : x✝³ ∈ range (nr l)
  --> x✝¹ : ℕ;  x✝ : x✝¹ ∈ range (nr l)
  --> ⊢ BB l x✝³ x✝¹ * ((Bt (fi l m x✝³) (fi l m x✝¹)) f) g = BB l x✝³ x✝¹ * ⟪(tn (fi l m x✝³)) (t l m x✝¹), g⟫
  rw [Bt, exBt.choose_spec.2 _ _ _ _ _ (h l (mem_range.1 p) m (mem_range.1 q) _)]
lemma Bf_tn (a b c d) : Bf (tn a b) (tn c d) = ⟪FK BB, tn c a⟫ * ⟪b,d⟫ := by
  rw [Bf_act fun l _ m _ x => act_tn (fi l m x) a b]; /-> ⊢ ⟪TB BB fun l m x => ⟪a, fi l m x⟫ • b, (tn c) d⟫ = ⟪FK BB, (tn c) a⟫ * ⟪b, d⟫ -/ simp only [FK, TB_ip, ip_tn, real_inner_smul_left, sum_mul, real_inner_comm a, mul_assoc]
lemma Bf_G (z g) : Bf (GG z) g = ⟪TB BB (tt z), g⟫ := Bf_act (fun _ p _ q => act_G p q z) g
lemma Bf_GG (z) : Bf (GG z) (GG z) = ∑ l ∈ range 5, ((2*l+1:ℕ):ℝ) * ∑ a ∈ range (nr l), ∑ b ∈ range (nr l), BB l a b * ZZ z l a b := by
  rw [Bf_G, TB_ip]; refine s_lm fun l p m q => ?_; sc; sc
  --> l : ℕ;  p : l < 5;  m : ℕ;  q : m < 2 * l + 1;  x✝² : x✝³ ∈ range (nr l);  x✝ : x✝¹ ∈ range (nr l)
  --> ⊢ BB l x✝³ x✝¹ * ⟪(tn (fi l m x✝³)) (tt z l m x✝¹), GG z⟫ = BB l x✝³ x✝¹ * ZZ z l x✝³ x✝¹
  exact BB_c fun a b => by rw [real_inner_comm, act_G p q, tt_tt p q z a b]
attribute [irreducible] Bf
def QQ (z : ℕ) : K →ₗ[ℝ] K →ₗ[ℝ] ℝ := (ep z/2) • TX + ka z • innerₗ K - (1/2:ℝ) • (innerₗ K ∘ₗ WW 0 nW) - Bf.toLinearMap₁₂
lemma QQ_eq (z f g) : QQ z f g = ep z/2 * TX f g + ka z*⟪f,g⟫ - 1/2*⟪WW 0 nW f, g⟫ - Bf f g := by simp [QQ]
lemma QQ_s (z f g) : QQ z f g = QQ z g f := by rw [QQ_eq, QQ_eq, TX_c, WW_s, Bf_s, real_inner_comm]
lemma QQ_L (z) {f g} (h : sw f = f) (k : sw g = g) : QQ z f g = ⟪Lo z f, g⟫ - Bf f g := by
  simp only [QQ_eq, Lo_eq, inner_add_left, inner_sub_left, real_inner_smul_left, Lk_ip, h, k]; /-> ⊢ ep z / 2 * (TX f) g + ka z * ⟪f, g⟫ - 1 / 2 * ⟪(WW 0 nW) f, g⟫ - (Bf f) g = ep z * (((TX f) g + (TX f) g) / 4) + (ka z * ⟪f, g⟫ - 1 / 2 * ⟪(WW 0 nW) f, g⟫) - (Bf f) g -/ ring
lemma FK_lin {k : M3} (x y z : ℝ) (p q r : M3) (h : ∀ l a b, k l a b = x*p l a b+y*q l a b+z*r l a b) (g) : ⟪FK k,g⟫ = x*⟪FK p,g⟫+y*⟪FK q,g⟫+z*⟪FK r,g⟫ := by
  simp only [FK, TB_ip, mul_sum, h, add_mul, sum_add_distrib, mul_assoc]
lemma QQ_res {z} (h : z < 2) {g} (k : sw g = g) : |QQ z (GG z) g - ⟪FK (Um z), g⟫| ≤ res z * ‖g‖ := by
  have r1 : ‖Lo z (GG z) - FK (KK z)‖ = √(res1 z) := by rw [nsub, gg0, (Pr_L z).ip, FF_eq, res1]
  have a := abs_real_inner_le_norm (Lo z (GG z) - FK (KK z)) g
  --> a : |⟪(Lo z) (GG z) - FK (KK z), g⟫| ≤ ‖(Lo z) (GG z) - FK (KK z)‖ * ‖g‖
  have b := abs_real_inner_le_norm (TB BB (ty z)) g
  --> b : |⟪TB BB (ty z), g⟫| ≤ ‖TB BB (ty z)‖ * ‖g‖
  have c : ⟪TB BB (ty z), g⟫ = ⟪TB BB (tt z), g⟫ - ⟪FK (BY z), g⟫ := by
    simp only [FK, TB_ip]; iterate 3 (rw [← sum_sub_distrib]; sc)
    --> x✝⁴ : x✝⁵ ∈ range 5;  x✝² : x✝³ ∈ range (2 * x✝⁵ + 1);  x✝ : x✝¹ ∈ range (nr x✝⁵)
    --> ⊢ ∑ b ∈ range (nr x✝⁵), BB x✝⁵ x✝¹ b * ⟪(tn (fi x✝⁵ x✝³ x✝¹)) (ty z x✝⁵ x✝³ b), g⟫ = ∑ b ∈ range (nr x✝⁵), BB x✝⁵ x✝¹ b * ⟪(tn (fi x✝⁵ x✝³ x✝¹)) (tt z x✝⁵ x✝³ b), g⟫ - ∑ b ∈ range (nr x✝⁵), BY z x✝⁵ x✝¹ b * ⟪(tn (fi x✝⁵ x✝³ x✝¹)) (fi x✝⁵ x✝³ b), g⟫
    simp only [ty, map_sub, inner_sub_left, mul_sub, sum_sub_distrib, map_sum, map_smul, sum_inner, real_inner_smul_left, BY, sum_mul, mul_sum, mul_assoc]; /-> ⊢ ∑ x ∈ range (nr x✝⁵), BB x✝⁵ x✝¹ x * ⟪(tn (fi x✝⁵ x✝³ x✝¹)) (tt z x✝⁵ x✝³ x), g⟫ - ∑ x ∈ range (nr x✝⁵), ∑ i ∈ range (nr x✝⁵), BB x✝⁵ x✝¹ x * (YY z x✝⁵ x i * ⟪(tn (fi x✝⁵ x✝³ x✝¹)) (fi x✝⁵ x✝³ i), g⟫) = … - ∑ b ∈ range (nr x✝⁵), ∑ x ∈ range (nr x✝⁵), BB x✝⁵ x✝¹ x * (YY z x✝⁵ x b * …) -/ rw [sum_comm]
  have d : ⟪FK fun l a b => BY z l b a, g⟫ = ⟪FK (BY z), g⟫ := by
    simp only [FK, TB_ip]; sc; sc; rw [sum_comm]; sc; sc; /-> x✝⁶ : x✝⁷ ∈ range 5;  x✝⁴ : x✝⁵ ∈ range (2 * x✝⁷ + 1);  x✝² : x✝³ ∈ range (nr x✝⁷);  x✝ : x✝¹ ∈ range (nr x✝⁷)  ⊢ BY z x✝⁷ x✝³ x✝¹ * ⟪(tn (fi x✝⁷ x✝⁵ x✝¹)) (fi x✝⁷ x✝⁵ x✝³), g⟫ = BY z x✝⁷ x✝³ x✝¹ * ⟪(tn (fi x✝⁷ x✝⁵ x✝³)) (fi x✝⁷ x✝⁵ x✝¹), g⟫ -/ rw [← sw_tn, ip_sw, k]
  rw [r1, inner_sub_left, FK_lin 1 (1/2) (1/2) (Um z) (BY z) (fun l a b => BY z l b a) (by intros; rw [KK, if_pos h]; ring), d] at a
  --> a : |⟪(Lo z) (GG z), g⟫ - (1 * ⟪FK (Um z), g⟫ + 1 / 2 * ⟪FK (BY z), g⟫ + 1 / 2 * ⟪FK (BY z), g⟫)| ≤ √(res1 z) * ‖g‖
  rw [res2_eq, c] at b
  --> b : |⟪TB BB (tt z), g⟫ - ⟪FK (BY z), g⟫| ≤ √(res2 z) * ‖g‖
  rw [QQ_L z (GG_sw z) k, Bf_G, res]; rw [abs_le] at *; constructor <;> linarith [a.1, a.2, b.1, b.2]
def PP : K := ∑ j ∈ range nP, ∑ a ∈ range nQ, ∑ b ∈ range nQ, pz j a b • ge (pA a) (pA b) (pS j)
lemma pA_p (a) : 0 < pA a := pos_p _
lemma pS_p (a) : 0 < pS a := pos_p _
lemma res3_eq : ‖GG 0 - PP - FK (KK 2)‖ = √res3 := by
  have a {A B S} (P : 0 < A) (Q : 0 < B) (R : 0 ≤ S) : ⟪PP, ge A B S⟫ = Pg A B S := by
    simp only [PP, sum_inner, real_inner_smul_left, ip_gg (pA_p _) (pA_p _) (pS_p _).le P Q R, Pg]
  have b : Pr (GG 0 - PP) fun l a b => Cg 0 l a b - Pp l a b := fun l p m q a b => by
    --> l : ℕ;  p : l < 5;  m : ℕ;  q : m < 2 * l + 1;  a b : ℕ
    --> ⊢ ⟪(tn (fi l m a)) (fi l m b), GG 0 - PP⟫ = (fun l a b => Cg 0 l a b - Pp l a b) l a b
    rw [inner_sub_right, Pr_G 0 l p m q]; /-> ⊢ Cg 0 l a b - ⟪(tn (fi l m a)) (fi l m b), PP⟫ = (fun l a b => Cg 0 l a b - Pp l a b) l a b -/ simp only [PP, inner_sum, real_inner_smul_right, fi, ip_pj p q (ex_p ..) (ex_p ..) (pA_p _) (pA_p _) (pS_p _).le, Pp]
  rw [nsub, b.ip, FF_eq, real_inner_sub_sub_self, gg1, real_inner_comm]; nth_rw 3 [PP]
  --> ⊢ √(gg 1 0 - 2 * ⟪PP, GG 0⟫ + ⟪PP, ∑ j ∈ range nP, ∑ a ∈ range nQ, ∑ b ∈ range nQ, pz j a b • ge (pA a) (pA b) (pS j)⟫ - 2 * ∑ l ∈ range 5, ↑(2 * l + 1) * ∑ a ∈ range (nr l), ∑ b ∈ range (nr l), KK 2 l a b * (Cg 0 l a b - Pp l a b) + FF 2) = √res3
  simp only [GG_eq, inner_sum, real_inner_smul_right, inner_add_right, a (aa_p ..) (aa_p ..) (ss_p ..), a (pA_p _) (pA_p _) (pS_p _).le, res3]
def PK (k : K) := ∀ v, 0 ≤ ⟪k, tn v v⟫
lemma PK_FK {k : M3} (h : ∀ l < 5, psd (nr l) fun a b => k l a b) : PK (FK k) := fun v => by
  --> ⊢ 0 ≤ ⟪FK k, (tn v) v⟫
  rw [FK, TB_ip]; refine sum_nonneg fun l p => sum_nonneg fun m _ => (h l (mem_range.1 p) fun a => ⟪fi l m a, v⟫).trans (le_of_eq ?_); sc; sc; rw [ip_tn]; /-> l : ℕ;  p : l ∈ range 5;  m : ℕ;  x✝⁴ : m ∈ range (2 * l + 1);  x✝³ : ℕ;  x✝² : x✝³ ∈ range (nr l);  x✝¹ : ℕ;  x✝ : x✝¹ ∈ range (nr l)  ⊢ ⟪fi l m x✝³, v⟫ * (fun a b => k l a b) x✝³ x✝¹ * ⟪fi l m x✝¹, v⟫ = k l x✝³ x✝¹ * (⟪fi l m x✝³, v⟫ * ⟪fi l m x✝¹, v⟫) -/ ring
open scoped MatrixOrder in
lemma psd_tr {n} {z : ℕ → ℕ → ℝ} (h : psd n z) (u : ℕ → O) (B : O →ₗ[ℝ] O →ₗ[ℝ] ℝ) (s : ∀ x y, B x y = B y x) (p : ∀ x, 0 ≤ B x x) : 0 ≤ ∑ a ∈ range n, ∑ b ∈ range n, z a b * B (u a) (u b) := by
  have : (Matrix.of fun a b : Fin n => B (u a) (u b)).PosSemidef := .of_dotProduct_mulVec_nonneg (by ext; simp; exact s _ _) fun x => by
    --> x : Fin n → ℝ  ⊢ 0 ≤ star x ⬝ᵥ (Matrix.of fun a b => (B (u ↑a)) (u ↑b)).mulVec x
    have := p (∑ a, x a • u a); rw [bsum] at this; /-> this : 0 ≤ ∑ i, x i * ∑ j, x j * (B (u ↑i)) (u ↑j) -/ simpa [dotProduct, Matrix.mulVec, mul_comm] using this
  obtain ⟨m,v,e⟩ := Matrix.posSemidef_iff_eq_sum_vecMulVec.1 this
  --> m : ℕ;  v : Fin m → Fin n → ℝ
  --> e : (Matrix.of fun a b => (B (u ↑a)) (u ↑b)) = ∑ i, Matrix.vecMulVec (v i) (star (v i))
  have e (a b : Fin n) : B (u a) (u b) = ∑ i, v i a * v i b := by simpa [Matrix.sum_apply, Matrix.vecMulVec] using congrFun₂ e a b
  simp only [sum_range, e, mul_sum]; rw [sum_comm_cycle]
  --> ⊢ 0 ≤ ∑ z_1, ∑ x, ∑ y, z ↑x ↑y * (v z_1 x * v z_1 y)
  refine sum_nonneg fun i _ => (h fun a => if k : a < n then v i ⟨a,k⟩ else 0).trans (le_of_eq ?_)
  --> i : Fin m;  x✝ : i ∈ univ
  --> ⊢ (∑ i_1 ∈ range n, ∑ j ∈ range n, (if k : i_1 < n then v i ⟨i_1, k⟩ else 0) * z i_1 j * if k : j < n then v i ⟨j, k⟩ else 0) = ∑ x, ∑ y, z ↑x ↑y * (v i x * v i y)
  simp only [sum_range]; sc; sc; simp; /-> x✝³ : Fin n;  x✝² : x✝³ ∈ univ;  x✝¹ : Fin n;  x✝ : x✝¹ ∈ univ  ⊢ v i x✝³ * z ↑x✝³ ↑x✝¹ * v i x✝¹ = z ↑x✝³ ↑x✝¹ * (v i x✝³ * v i x✝¹) -/ ring
lemma PK_PP (h : ∀ j < nP, psd nQ fun a b => pz j a b) : PK PP := fun v => by
  --> ⊢ 0 ≤ ⟪PP, (tn v) v⟫
  simp only [PP, sum_inner, real_inner_smul_left]
  --> ⊢ 0 ≤ ∑ x ∈ range nP, ∑ x_1 ∈ range nQ, ∑ x_2 ∈ range nQ, pz x x_1 x_2 * ⟪ge (pA x_1) (pA x_2) (pS x), (tn v) v⟫
  refine sum_nonneg fun j p => ?_
  --> j : ℕ;  p : j ∈ range nP
  --> ⊢ 0 ≤ ∑ x ∈ range nQ, ∑ x_1 ∈ range nQ, pz j x x_1 * ⟪ge (pA x) (pA x_1) (pS j), (tn v) v⟫
  simpa [ge, real_inner_comm] using psd_tr (h j (mem_range.1 p)) (fun a => Ga (pA a) 0) (tn.compr₂ (innerₗ K (tn v v) ∘ₗ Gw (pS j)))
    (fun x y => by simp; rw [← sw_tn y x, ← sw_Gw, ← ip_sw, sw_tn]) fun x => by simpa [real_inner_comm] using Gw_pos (pS_p j) x v
lemma PD.nn {d k} (h : PD d) (p : PK k) : 0 ≤ ⟪k,d⟫ := by
  obtain ⟨_,n,e,l,_,a,rfl⟩ := h
  --> n : ℕ;  e : Fin n → O;  l : Fin n → ℝ;  left✝¹ : Orthonormal ℝ e;  a : ∀ (i : Fin n), 0 ≤ l i
  --> left✝ : ⟪∑ i, l i • (tn (e i)) (e i), ∑ i, l i • (tn (e i)) (e i)⟫ = 1
  --> ⊢ 0 ≤ ⟪k, ∑ i, l i • (tn (e i)) (e i)⟫
  simp only [inner_sum, real_inner_smul_right]; /-> ⊢ 0 ≤ ∑ x, l x * ⟪k, (tn (e x)) (e x)⟫ -/ exact sum_nonneg fun i _ => mul_nonneg (a i) (p _)
lemma exp_b {s r : ℝ} (h : 0 < s) (k : 0 < r) : exp (-s*r^2) ≤ 1/(2.7*s)/r^2 := by
  rw [neg_mul, exp_neg, div_div, one_div]; gcongr
  --> ⊢ 2.7 * s * r ^ 2 ≤ rexp (s * r ^ 2)
  have := add_one_le_exp (s*r^2-1)
  --> this : s * r ^ 2 - 1 + 1 ≤ rexp (s * r ^ 2 - 1)
  rw [exp_sub, le_div_iff₀ (exp_pos _)] at this
  --> this : (s * r ^ 2 - 1 + 1) * rexp 1 ≤ rexp (s * r ^ 2)
  nlinarith [exp_one_gt_d9, show 0 < s*r^2 by positivity]
lemma sum_b (o n) (h : ∀ k < n, 0 ≤ ec (o+k)) {r : ℝ} (k : 0 < r) : ∑ k ∈ range n, ec (o+k) * exp (-es (o+k)*r^2) ≤ (∑ k ∈ range n, ec (o+k)/(2.7*es (o+k)))/r^2 := by
  rw [sum_div]; /-> ⊢ … ≤ ∑ i ∈ range n, ec (o + i) / (2.7 * es (o + i)) / r ^ 2 -/ exact sum_le_sum fun i p => (mul_le_mul_of_nonneg_left (exp_b (es_p _) k) (h i (mem_range.1 p))).trans (le_of_eq (by ring))
lemma grid (x : ℕ → ℝ) (n : ℕ) (r : ℝ) : r < x 0 ∨ x n ≤ r ∨ ∃ i < n, x i ≤ r ∧ r < x (i+1) := by
  induction n with
  | zero => exact (lt_or_ge r (x 0)).imp id .inl
  | succ n ih =>
    rcases ih with h | h | ⟨i,a,b⟩
    · exact .inl h
    · exact .inr ((le_or_gt (x (n+1)) r).imp id fun k => ⟨n, by omega, h, k⟩)
    · exact .inr (.inr ⟨i, by omega, b⟩)
lemma WW_b (H : Facts) (f) : 0 ≤ ⟪WW 0 nW f, f⟫ ∧ ⟪WW 0 nW f, f⟫ ≤ eP*TX f f + 2*(kP-theta)*⟪f,f⟫ := by
  obtain ⟨⟨e,-,-,a,-,-,t,c,-⟩,-,-,⟨r0,r1,r2⟩,-⟩ := H
  --> e : 0 < eP;  a : 0 < alpha;  t : theta ≤ kP - alpha ^ 2 / (8 * eP);  c : ∀ k < nW + nE, 0 ≤ ec k
  --> r0 : ∑ k ∈ range nW, ec k ≤ alpha / rl 0;  r1 : ∑ k ∈ range nW, ec k / (2.7 * es k) ≤ alpha * rl nl1
  --> r2 : ∀ i < nl1, ∑ k ∈ range nW, ec k * rexp (-es k * rl i ^ 2) ≤ alpha / rl (i + 1)
  have c (k) (h : k < nW) := c k (by omega)
  --> c : ∀ k < nW, 0 ≤ ec k
  constructor
  --> ⊢ 0 ≤ ⟪(WW 0 nW) f, f⟫
  · rw [ipI, II_eq]; refine integral_nonneg fun x => ?_
    --> x : E × E  ⊢ 0 x ≤ ((pw ((WW 0 nW) f)) f) x
    rw [WW_ap]; /-> ⊢ 0 x ≤ (∑ k ∈ range nW, ec (0 + k) * rexp (-es (0 + k) * ‖R2.p x‖ ^ 2)) * f x ^ 2 -/ exact mul_nonneg (sum_nonneg fun k h => mul_nonneg (by simpa using c k (mem_range.1 h)) (exp_pos _).le) (sq_nonneg _)
  --> ⊢ ⟪(WW 0 nW) f, f⟫ ≤ eP * (TX f) f + 2 * (kP - theta) * ⟪f, f⟫
  have A := R2.gen f (pw (WW 0 nW f) f) alpha 0 0 le_rfl fun x h => by
    --> x : E × E;  h : 0 < ‖R2.p x‖
    --> ⊢ ((pw ((WW 0 nW) f)) f) x ≤ (alpha / ‖R2.p x‖ + 0 / ‖R2.p x‖ ^ 2 + 0) * f x ^ 2
    rw [WW_ap]; generalize ‖R2.p x‖ = r at h; gcongr ?_ * _
    --> r : ℝ;  h : 0 < r
    --> ⊢ ∑ k ∈ range nW, ec (0 + k) * rexp (-es (0 + k) * r ^ 2) ≤ alpha / r + 0 / r ^ 2 + 0
    have s := sum_b 0 nW (by simpa) h
    --> s : ∑ k ∈ range nW, ec (0 + k) * rexp (-es (0 + k) * r ^ 2) ≤ (∑ k ∈ range nW, ec (0 + k) / (2.7 * es (0 + k))) / r ^ 2
    simp only [zero_add, zero_div, add_zero] at s ⊢
    --> s : ∑ x ∈ range nW, ec x * rexp (-es x * r ^ 2) ≤ (∑ x ∈ range nW, ec x / (2.7 * es x)) / r ^ 2
    --> ⊢ ∑ x ∈ range nW, ec x * rexp (-es x * r ^ 2) ≤ alpha / r
    have m (q : ℝ) (p : 0 ≤ q) (l : q ≤ r) : ∑ k ∈ range nW, ec k * exp (-es k*r^2) ≤ ∑ k ∈ range nW, ec k * exp (-es k*q^2) :=
      sum_le_sum fun k hk => by have := c k (mem_range.1 hk); have := es_p k; simp only [neg_mul]; /-> q : ℝ;  p : 0 ≤ q;  l : q ≤ r;  k : ℕ;  hk : k ∈ range nW;  this✝ : 0 ≤ ec k;  this : 0 < es k  ⊢ ec k * rexp (-(es k * r ^ 2)) ≤ ec k * rexp (-(es k * q ^ 2)) -/ gcongr
    rcases grid rl nl1 r with k | k | ⟨i,p,k,l⟩
    --> k : r < rl 0
    · exact (m 0 le_rfl h.le).trans (le_trans (by simp) (r0.trans (by gcongr)))
    --> k : rl nl1 ≤ r
    · grw [s, r1, k]; apply le_of_eq; /-> ⊢ alpha * r / r ^ 2 = alpha / r -/ field_simp
    --> i : ℕ;  p : i < nl1;  k : rl i ≤ r;  l : r < rl (i + 1)
    · exact (m _ (by unfold rl; positivity) k).trans ((r2 i p).trans (by gcongr))
  --> A : II ((pw ((WW 0 nW) f)) f) ≤ alpha * R2.V f + 4 * 0 * R2.T f + 0 * ⟪f, f⟫
  have B := mul_le_mul_of_nonneg_left (R2.hyd f (t := alpha/(2*eP)) (by positivity)).2 e.le
  --> B : eP * (2 * (alpha / (2 * eP)) * R2.V f) ≤ eP * (R2.T f + (alpha / (2 * eP)) ^ 2 * ⟪f, f⟫)
  rw [show eP*(2*(alpha/(2*eP))*R2.V f) = alpha*R2.V f by field_simp, mul_add, ← mul_assoc, show eP*(alpha/(2*eP))^2 = 2*(alpha^2/(8*eP)) by field_simp; ring] at B
  --> B : alpha * R2.V f ≤ eP * R2.T f + 2 * (alpha ^ 2 / (8 * eP)) * ⟪f, f⟫
  rw [← ipI] at A; rw [TX_T]; /-> A : ⟪(WW 0 nW) f, f⟫ ≤ alpha * R2.V f + 4 * 0 * R2.T f + 0 * ⟪f, f⟫  ⊢ ⟪(WW 0 nW) f, f⟫ ≤ eP * R2.T f + 2 * (kP - theta) * ⟪f, f⟫ -/ linarith [mul_le_mul_of_nonneg_right t (real_inner_self_nonneg (x := f))]
lemma Bf_sum {n} {e : Fin n → O} (h : Orthonormal ℝ e) (l : Fin n → ℝ) : Bf (∑ i, l i • tn (e i) (e i)) (∑ i, l i • tn (e i) (e i)) = ∑ i, l i * (l i * ⟪FK BB, tn (e i) (e i)⟫) := by
  simp [Bf_tn, orthonormal_iff_ite.1 h]
lemma clm2 {V : Type} [NormedAddCommGroup V] [NormedSpace ℝ V] (B : V →L[ℝ] V →L[ℝ] ℝ) : (∃ C, ∀ f, B f f ≤ C*‖f‖*‖f‖) ∧ Continuous fun f => B f f :=
  ⟨⟨‖B‖, fun f => (le_abs_self _).trans (B.le_opNorm₂ f f)⟩, by fun_prop⟩
lemma Q_pos (H : Facts) : ∀ f ∈ Clo (TV ⊤), 0 ≤ QQ 0 f f := by
  have ⟨⟨_,_,t,_,p1,p2,_,c,_⟩,⟨r0,r1,z⟩,P,_⟩ := H
  --> left✝³ : 0 < eP;  left✝² : 0 < sg2;  t : 0 < theta;  left✝¹ : 0 < alpha;  p1 : 0 ≤ rhoP
  --> p2 : 0 ≤ rhoQ;  left✝ : theta ≤ kP - alpha ^ 2 / (8 * eP);  c : ∀ k < nW + nE, 0 ≤ ec k
  --> right✝¹ : 8 * ∑ k ∈ range nE, ec (nW + k) / (2.7 * es (nW + k)) ≤ tau;  r0 : res 0 < rhoP
  --> r1 : √res3 ≤ rhoQ;  z : ∀ j < nP, psd nQ fun a b => pz j a b
  --> P : ∀ t < 5, ∀ l < 5, psd (nr l) fun a b => PM t l a b
  have lb (f) : theta*⟪f,f⟫ - Bf f f ≤ QQ 0 f f := by
    rw [QQ_eq, ep, ka, if_pos rfl, if_pos rfl]; /-> ⊢ theta * ⟪f, f⟫ - (Bf f) f ≤ eP / 2 * (TX f) f + kP * ⟪f, f⟫ - 1 / 2 * ⟪(WW 0 nW) f, f⟫ - (Bf f) f -/ linarith [(WW_b H f).2]
  obtain ⟨⟨C,hC⟩,ct⟩ := clm2 (V := K) Bf
  --> ct : Continuous fun f => (Bf f) f;  C : ℝ;  hC : ∀ (f : K), (Bf f) f ≤ C * ‖f‖ * ‖f‖
  refine perron (QQ 0) (QQ_s 0) (fun u v h => ?_) C (fun f => ?_) (fun u f h => ?_) (GG_clo 0) (sub_pos.2 r0) fun d h q => ?_
  --> u v : O;  h : ⟪u, v⟫ = 0  ⊢ ((QQ 0) ((tn u) u)) ((tn v) v) ≤ 0
  · have : 0 ≤ ⟪WW 0 nW (tn u u), tn v v⟫ := by
      simp only [WW, LinearMap.sum_apply, LinearMap.smul_apply, sum_inner, real_inner_smul_left]
      --> ⊢ 0 ≤ ∑ x ∈ range nW, ec (0 + x) * ⟪(Gw (es (0 + x))) ((tn u) u), (tn v) v⟫
      exact sum_nonneg fun k p => mul_nonneg (c _ (by have := mem_range.1 p; omega)) (Gw_pos (es_p _) u v)
    rw [QQ_eq, TX_tn, ip_tn, Bf_tn, h]; /-> ⊢ ep 0 / 2 * (TT u v * 0) + ka 0 * (0 * 0) - 1 / 2 * ⟪(WW 0 nW) ((tn u) u), (tn v) v⟫ - ⟪FK BB, (tn v) u⟫ * 0 ≤ 0 -/ linarith
  --> f : K  ⊢ 0 ≤ ((QQ 0) f) f + C * ⟪f, f⟫
  · have := hC f
    --> this : (Bf f) f ≤ C * ‖f‖ * ‖f‖
    rw [mul_assoc, ← real_inner_self_eq_norm_mul_norm] at this
    --> this : (Bf f) f ≤ C * ⟪f, f⟫
    linarith [lb f, mul_nonneg t.le (real_inner_self_nonneg (x := f))]
  --> u : ℕ → N (E × E);  f : N (E × E);  h : Cv u f
  --> ⊢ Tendsto (fun n => ((QQ 0) (u n)) (u n)) atTop (𝓝 (((QQ 0) f) f))
  · have k := h.sub (.const f)
    --> k : Cv (fun n => u n - f) (f - f)
    have w := bcont (innerₗ K ∘ₗ WW 0 nW) (WW_s _ _) (fun f => (WW_b H f).1) (u := u) (f := f) (squeeze_zero (fun n => (WW_b H _).1) (fun n => (WW_b H _).2) (by
      --> ⊢ Tendsto (fun n => eP * (TX (u n - f)) (u n - f) + 2 * (kP - theta) * ⟪u n - f, u n - f⟫) atTop (𝓝 0)
      simpa only [← TX_T, sub_self, map_zero, inner_zero_left, mul_zero, add_zero] using ((k.T R2).const_mul eP).add ((k.1.inner (𝕜 := ℝ) k.1).const_mul (2*(kP-theta)))))
    --> w : Tendsto (fun n => ((innerₗ K ∘ₗ WW 0 nW) (u n)) (u n)) atTop (𝓝 (((innerₗ K ∘ₗ WW 0 nW) f) f))
    simp only [QQ_eq, TX_T]
    --> ⊢ Tendsto (fun n => ep 0 / 2 * R2.T (u n) + ka 0 * ⟪u n, u n⟫ - 1 / 2 * ⟪(WW 0 nW) (u n), u n⟫ - (Bf (u n)) (u n)) atTop (𝓝 (ep 0 / 2 * R2.T f + ka 0 * ⟪f, f⟫ - 1 / 2 * ⟪(WW 0 nW) f, f⟫ - (Bf f) f))
    exact ((((h.T R2).const_mul _).add ((h.1.inner h.1).const_mul _)).sub (w.const_mul _)).sub ((ct.tendsto f).comp h.1)
  --> d : K;  h : PD d;  q : ((QQ 0) d) d < 0
  --> ⊢ rhoP - res 0 ≤ ((QQ 0) (GG 0)) d - ((QQ 0) d) d * ⟪GG 0, d⟫
  have P (t) (k : t < 5) := PK_FK (P t k)
  --> P : ∀ t < 5, PK (FK (PM t))
  have n1 : ‖d‖ = 1 := by rw [norm_eq_sqrt_real_inner, h.1, sqrt_one]
  have ⟨s,b⟩ : sw d = d ∧ Bf d d ≤ ⟪FK (Um 3), d⟫ := by
    obtain ⟨d1,n,e,l,on,a,rfl⟩ := h
    --> n : ℕ;  e : Fin n → O;  l : Fin n → ℝ;  on : Orthonormal ℝ e;  a : ∀ (i : Fin n), 0 ≤ l i
    --> q : ((QQ 0) (∑ i, l i • (tn (e i)) (e i))) (∑ i, l i • (tn (e i)) (e i)) < 0
    --> n1 : ‖∑ i, l i • (tn (e i)) (e i)‖ = 1
    --> d1 : ⟪∑ i, l i • (tn (e i)) (e i), ∑ i, l i • (tn (e i)) (e i)⟫ = 1
    --> ⊢ sw (∑ i, l i • (tn (e i)) (e i)) = ∑ i, l i • (tn (e i)) (e i) ∧ (Bf (∑ i, l i • (tn (e i)) (e i))) (∑ i, l i • (tn (e i)) (e i)) ≤ ⟪FK (Um 3), ∑ i, l i • (tn (e i)) (e i)⟫
    refine ⟨by simp, ?_⟩
    --> ⊢ (Bf (∑ i, l i • (tn (e i)) (e i))) (∑ i, l i • (tn (e i)) (e i)) ≤ ⟪FK (Um 3), ∑ i, l i • (tn (e i)) (e i)⟫
    rw [on_sum on] at d1
    --> d1 : ∑ i, l i * l i = 1
    rw [Bf_sum on, inner_sum]; refine sum_le_sum fun i _ => ?_
    --> i : Fin n;  x✝ : i ∈ univ
    --> ⊢ l i * (l i * ⟪FK BB, (tn (e i)) (e i)⟫) ≤ ⟪FK (Um 3), l i • (tn (e i)) (e i)⟫
    have : l i * l i ≤ 1 := d1 ▸ single_le_sum (fun i _ => mul_self_nonneg (l i)) (mem_univ i)
    have : l i ≤ 1 := by nlinarith
    have x := P 0 (by simp) (e i); have y := P 1 (by simp) (e i)
    --> x : 0 ≤ ⟪FK (PM 0), (tn (e i)) (e i)⟫;  y : 0 ≤ ⟪FK (PM 1), (tn (e i)) (e i)⟫
    rw [FK_lin 1 0 0 (Um 3) BB BB (by simp [PM])] at x
    --> x : 0 ≤ 1 * ⟪FK (Um 3), (tn (e i)) (e i)⟫ + 0 * ⟪FK BB, (tn (e i)) (e i)⟫ + 0 * ⟪FK BB, (tn (e i)) (e i)⟫
    rw [FK_lin 1 (-1) 0 (Um 3) BB BB (by simp [PM, sub_eq_add_neg])] at y
    --> y : 0 ≤ 1 * ⟪FK (Um 3), (tn (e i)) (e i)⟫ + -1 * ⟪FK BB, (tn (e i)) (e i)⟫ + 0 * ⟪FK BB, (tn (e i)) (e i)⟫
    rw [real_inner_smul_right]; /-> ⊢ l i * (l i * ⟪FK BB, (tn (e i)) (e i)⟫) ≤ l i * ⟪FK (Um 3), (tn (e i)) (e i)⟫ -/ exact mul_le_mul_of_nonneg_left (by nlinarith [a i]) (a i)
  have A := (abs_le.1 (QQ_res (z := 0) (by simp) s)).1
  --> A : -(res 0 * ‖d‖) ≤ ((QQ 0) (GG 0)) d - ⟪FK (Um 0), d⟫
  have B := (abs_le.1 (abs_real_inner_le_norm (GG 0 - PP - FK (KK 2)) d)).1
  --> B : -(‖GG 0 - PP - FK (KK 2)‖ * ‖d‖) ≤ ⟪GG 0 - PP - FK (KK 2), d⟫
  rw [res3_eq, inner_sub_left, inner_sub_left] at B; rw [n1] at A B
  --> A : -(res 0 * 1) ≤ ((QQ 0) (GG 0)) d - ⟪FK (Um 0), d⟫
  --> B : -(√res3 * 1) ≤ ⟪GG 0, d⟫ - ⟪PP, d⟫ - ⟪FK (KK 2), d⟫
  have x := h.nn (P 2 (by simp)); have y := h.nn (P 3 (by simp)); have w := h.nn (P 4 (by simp))
  --> x : 0 ≤ ⟪FK (PM 2), d⟫;  y : 0 ≤ ⟪FK (PM 3), d⟫;  w : 0 ≤ ⟪FK (PM 4), d⟫
  rw [FK_lin 1 0 0 (KK 2) BB BB (by simp [PM])] at x
  --> x : 0 ≤ 1 * ⟪FK (KK 2), d⟫ + 0 * ⟪FK BB, d⟫ + 0 * ⟪FK BB, d⟫
  rw [FK_lin theta (-rhoP) 0 (Um 0) (Um 3) BB (by simp [PM, sub_eq_add_neg])] at y
  --> y : 0 ≤ theta * ⟪FK (Um 0), d⟫ + -rhoP * ⟪FK (Um 3), d⟫ + 0 * ⟪FK BB, d⟫
  rw [FK_lin 1 theta (-rhoQ) (Um 0) (KK 2) (Um 3) (by simp [PM, sub_eq_add_neg])] at w
  --> w : 0 ≤ 1 * ⟪FK (Um 0), d⟫ + theta * ⟪FK (KK 2), d⟫ + -rhoQ * ⟪FK (Um 3), d⟫
  have l := lb d; rw [h.1] at l
  --> l : theta * 1 - (Bf d) d ≤ ((QQ 0) d) d
  obtain ⟨μ,e⟩ : ∃ μ, QQ 0 d d = -μ := ⟨_, (neg_neg _).symm⟩
  rw [e] at q l ⊢
  --> l : theta * 1 - (Bf d) d ≤ -μ;  q : -μ < 0  ⊢ rhoP - res 0 ≤ ((QQ 0) (GG 0)) d - -μ * ⟪GG 0, d⟫
  have m : 0 ≤ μ := by linarith
  have : rhoP+μ*rhoQ ≤ ⟪FK (Um 0),d⟫+μ*⟪FK (KK 2),d⟫ := le_of_mul_le_mul_left (a := theta+μ) (by
    --> ⊢ (theta + μ) * (rhoP + μ * rhoQ) ≤ (theta + μ) * (⟪FK (Um 0), d⟫ + μ * ⟪FK (KK 2), d⟫)
    linarith [mul_nonneg m w, mul_nonneg m (mul_nonneg m x), mul_le_mul_of_nonneg_left (show theta+μ ≤ ⟪FK (Um 3),d⟫ by linarith) (add_nonneg p1 (mul_nonneg m p2))]) (by positivity)
  linarith [mul_le_mul_of_nonneg_left (show ⟪FK (KK 2),d⟫-rhoQ ≤ ⟪GG 0,d⟫ by linarith [h.nn (PK_PP z)]) m]
lemma beta_p : 0 < Numerics.beta := by unfold Numerics.beta; /-> ⊢ 0 < 3e-8 -/ norm_num
lemma radial (H : Facts) {c} (hc : c < 8) {r : ℝ} (h : 0 < r) : 1/r ≤ c0 c + Numerics.beta/r^2 + ∑ j ∈ range (rn c), rc c j * exp (-rs c j*r^2) := by
  obtain ⟨⟨-,-,-,-,-,-,-,e,-⟩,-,-,-,R,-⟩ := H
  --> e : ∀ k < nW + nE, 0 ≤ ec k
  --> R : ∀ c < 8, 1 / ru nl2 ≤ c0 c ∧ ∀ i < nl2, 1 / ru i ≤ c0 c + beta / ru (i + 1) ^ 2 + tg c (ru i ^ 2) (ru i ^ 2) ∧ 1 / ru (i + 1) ≤ c0 c + beta / ru (i + 1) ^ 2 + tg c (ru i ^ 2) (ru (i + 1) ^ 2)
  obtain ⟨a,b⟩ := R c hc
  --> a : 1 / ru nl2 ≤ c0 c
  --> b : ∀ i < nl2, 1 / ru i ≤ c0 c + beta / ru (i + 1) ^ 2 + tg c (ru i ^ 2) (ru i ^ 2) ∧ 1 / ru (i + 1) ≤ c0 c + beta / ru (i + 1) ^ 2 + tg c (ru i ^ 2) (ru (i + 1) ^ 2)
  have bp := beta_p
  --> bp : 0 < beta
  have u (i) : 0 < ru i := by unfold ru; /-> ⊢ 0 < beta * rexp (↑i / 1800) -/ positivity
  have n (j) (k : j ∈ range (rn c)) : 0 ≤ rc c j := by
    unfold rc; split_ifs with x; simp; simp; /-> x : ¬c < 7  ⊢ 0 ≤ ec j -/ exact e j (by simpa [rn, x] using k)
  have s := sum_nonneg fun j k => mul_nonneg (n j k) (exp_pos (-rs c j*r^2)).le
  --> s : 0 ≤ ∑ i ∈ range (rn c), rc c i * rexp (-rs c i * r ^ 2)
  rcases grid ru nl2 r with k | k | ⟨i,p,k,l⟩
  --> k : r < ru 0
  · have : r < Numerics.beta := by simpa [ru] using k
    have : 1/r ≤ Numerics.beta/r^2 := by rw [div_le_div_iff₀ h (by positivity)]; /-> ⊢ 1 * r ^ 2 ≤ beta * r -/ nlinarith
    linarith [one_div_pos.2 (u nl2)]
  --> k : ru nl2 ≤ r
  · linarith [one_div_le_one_div_of_le (u _) k, show 0 < Numerics.beta/r^2 by positivity]
  --> i : ℕ;  p : i < nl2;  k : ru i ≤ r;  l : r < ru (i + 1)
  obtain ⟨b1,b2⟩ := b i p
  --> b1 : 1 / ru i ≤ c0 c + beta / ru (i + 1) ^ 2 + tg c (ru i ^ 2) (ru i ^ 2)
  --> b2 : 1 / ru (i + 1) ≤ c0 c + beta / ru (i + 1) ^ 2 + tg c (ru i ^ 2) (ru (i + 1) ^ 2)
  have p := u i
  --> p : 0 < ru i
  generalize ru i = x at *; generalize ru (i+1) = y at *
  --> x : ℝ;  k : x ≤ r;  p : 0 < x;  y : ℝ;  l : r < y
  --> b1 : 1 / x ≤ c0 c + beta / y ^ 2 + tg c (x ^ 2) (x ^ 2)
  --> b2 : 1 / y ≤ c0 c + beta / y ^ 2 + tg c (x ^ 2) (y ^ 2)
  have : Numerics.beta/y^2 ≤ Numerics.beta/r^2 := by gcongr
  obtain ⟨t,w,t0,w0,tw,e⟩ := (Convex.mem_Icc (k.trans l.le)).1 ⟨k,l.le⟩
  --> t w : ℝ;  t0 : 0 ≤ t;  w0 : 0 ≤ w;  tw : t + w = 1;  e : t * x + w * y = r
  have cv : 1/r ≤ t*(1/x)+w*(1/y) := by simpa [e] using (convexOn_zpow (𝕜 := ℝ) (-1)).2 p (h.trans l) t0 w0 tw
  obtain rfl : t = 1-w := by linarith
  have : (1-w)*tg c (x^2) (x^2)+w*tg c (x^2) (y^2) ≤ ∑ j ∈ range (rn c), rc c j * exp (-rs c j*r^2) := by
    simp only [tg, mul_sum, ← sum_add_distrib]; refine sum_le_sum fun j k => ?_
    --> j : ℕ;  k : j ∈ range (rn c)
    --> ⊢ (((1 - w) * if rc c j = 0 then 0 else rc c j * (rexp (-rs c j * x ^ 2) * (1 - rs c j * (x ^ 2 - x ^ 2)))) + w * if rc c j = 0 then 0 else rc c j * (rexp (-rs c j * x ^ 2) * (1 - rs c j * (y ^ 2 - x ^ 2)))) ≤ rc c j * rexp (-rs c j * r ^ 2)
    split_ifs with z; /-> z : rc c j = 0  ⊢ (1 - w) * 0 + w * 0 ≤ rc c j * rexp (-rs c j * r ^ 2) -/ simp [z]
    --> z : ¬rc c j = 0  ⊢ (1 - w) * (rc c j * …) + w * (rc c j * …) ≤ rc c j * rexp (-rs c j * r ^ 2)
    have sp : 0 < rs c j := by unfold rs; /-> ⊢ 0 < if c < 7 then ma j else es j -/ split_ifs <;> exact pos_p _
    have : exp (-rs c j*x^2)*(-rs c j*w*(y^2-x^2)+1) ≤ exp (-rs c j*r^2) := by
      grw [add_one_le_exp]; rw [← exp_add, exp_le_exp, ← e]; /-> ⊢ -rs c j * x ^ 2 + -rs c j * w * (y ^ 2 - x ^ 2) ≤ -rs c j * ((1 - w) * x + w * y) ^ 2 -/ linarith [mul_nonneg (mul_nonneg sp.le (mul_nonneg t0 w0)) (sq_nonneg (x-y))]
    linarith [mul_le_mul_of_nonneg_left this (n j k)]
  linarith [mul_le_mul_of_nonneg_left b1 t0, mul_le_mul_of_nonneg_left b2 w0]
lemma gam_n {φ} (h : Orthonormal ℝ φ) : ⟪gam φ, gam φ⟫ = 15 := by simpa [gam] using on_sum h fun _ => 1
lemma exch (H : Facts) {φ} (h : Orthonormal ℝ φ) : R2.V (gam φ)/2 ≤ (ep 1/2+2*Numerics.beta) * ∑ i, TT (φ i) (φ i) - ⟪FK (KK 3), gam φ⟫ + 15*(ka 1+c0 7/2) - EX := by
  have ⟨⟨_,s,_,_,_,_,_,c,t⟩,_⟩ := H
  --> left✝⁵ : 0 < eP;  s : 0 < sg2;  left✝⁴ : 0 < theta;  left✝³ : 0 < alpha;  left✝² : 0 ≤ rhoP
  --> left✝¹ : 0 ≤ rhoQ;  left✝ : theta ≤ kP - alpha ^ 2 / (8 * eP);  c : ∀ k < nW + nE, 0 ≤ ec k
  --> t : 8 * ∑ k ∈ range nE, ec (nW + k) / (2.7 * es (nW + k)) ≤ tau
  have c (k) (h : k < nE) := c (nW+k) (by omega)
  --> c : ∀ k < nE, 0 ≤ ec (nW + k)
  have n := gam_n h
  --> n : ⟪gam φ, gam φ⟫ = 15
  have T : TX (gam φ) (gam φ) = ∑ i, TT (φ i) (φ i) := by simp [gam, TX_tn, orthonormal_iff_ite.1 h]
  have B : Bf (gam φ) (gam φ) = ⟪FK BB, gam φ⟫ := by simpa only [gam, one_smul, one_mul, inner_sum] using Bf_sum h fun _ => 1
  have sy : sw (gam φ) = gam φ := by simp [gam]
  have cl : gam φ ∈ Clo (TV ⊤) := ⟨_, fun _ => sum_mem fun _ _ => TV_mem trivial, .const _⟩
  generalize gam φ = γ at *
  --> γ : K;  n : ⟪γ, γ⟫ = 15;  T : (TX γ) γ = ∑ i, TT (φ i) (φ i);  B : (Bf γ) γ = ⟪FK BB, γ⟫
  --> sy : sw γ = γ;  cl : γ ∈ Clo (TV ⊤)
  --> ⊢ R2.V γ / 2 ≤ (ep 1 / 2 + 2 * beta) * ∑ i, TT (φ i) (φ i) - ⟪FK (KK 3), γ⟫ + 15 * (ka 1 + c0 7 / 2) - EX
  have A := R2.gen γ (-pw (WW 0 nW γ) γ - pw (WW nW nE γ) γ) (-1) Numerics.beta (c0 7) beta_p.le fun x p => by
    --> x : E × E;  p : 0 < ‖R2.p x‖
    --> ⊢ (-(pw ((WW 0 nW) γ)) γ - (pw ((WW nW nE) γ)) γ) x ≤ (-1 / ‖R2.p x‖ + beta / ‖R2.p x‖ ^ 2 + c0 7) * γ x ^ 2
    have := mul_le_mul_of_nonneg_right (radial H (c := 7) (by simp) p) (sq_nonneg (γ x))
    --> this : 1 / ‖R2.p x‖ * γ x ^ 2 ≤ (c0 7 + beta / ‖R2.p x‖ ^ 2 + ∑ j ∈ range (rn 7), rc 7 j * rexp (-rs 7 j * ‖R2.p x‖ ^ 2)) * γ x ^ 2
    simp only [rn, rc, rs, lt_irrefl, if_false, sum_range_add] at this
    --> this : 1 / ‖R2.p x‖ * γ x ^ 2 ≤ (c0 7 + beta / ‖R2.p x‖ ^ 2 + (∑ x_1 ∈ range nW, ec x_1 * rexp (-es x_1 * ‖R2.p x‖ ^ 2) + ∑ x_1 ∈ range nE, ec (nW + x_1) * rexp (-es (nW + x_1) * ‖R2.p x‖ ^ 2))) * γ x ^ 2
    simp only [sub_ap, neg_ap, WW_ap, zero_add, neg_div]; /-> ⊢ -((∑ x_1 ∈ range nW, ec x_1 * rexp (-es x_1 * ‖R2.p x‖ ^ 2)) * γ x ^ 2) - (∑ k ∈ range nE, ec (nW + k) * rexp (-es (nW + k) * ‖R2.p x‖ ^ 2)) * γ x ^ 2 ≤ (-(1 / ‖R2.p x‖) + beta / ‖R2.p x‖ ^ 2 + c0 7) * γ x ^ 2 -/ linarith
  --> A : II (-(pw ((WW 0 nW) γ)) γ - (pw ((WW nW nE) γ)) γ) ≤ -1 * R2.V γ + 4 * beta * R2.T γ + c0 7 * ⟪γ, γ⟫
  have W1 (f) : 0 ≤ ⟪WW nW nE f, f⟫ := by
    rw [ipI, II_eq]; refine integral_nonneg fun x => ?_
    --> x : E × E  ⊢ 0 x ≤ ((pw ((WW nW nE) f)) f) x
    rw [WW_ap]; /-> ⊢ 0 x ≤ (∑ k ∈ range nE, ec (nW + k) * rexp (-es (nW + k) * ‖R2.p x‖ ^ 2)) * f x ^ 2 -/ exact mul_nonneg (sum_nonneg fun k h => mul_nonneg (c k (mem_range.1 h)) (exp_pos _).le) (sq_nonneg _)
  have W2 (f) : ⟪WW nW nE f, f⟫ ≤ tau/2*TX f f := by
    have := R2.gen f (pw (WW nW nE f) f) 0 (∑ k ∈ range nE, ec (nW+k)/(2.7*es (nW+k))) 0 (sum_nonneg fun k h => by have := c k (mem_range.1 h); have := es_p (nW+k); positivity) fun x p => by
      --> x : E × E;  p : 0 < ‖R2.p x‖
      --> ⊢ ((pw ((WW nW nE) f)) f) x ≤ (0 / ‖R2.p x‖ + (∑ k ∈ range nE, ec (nW + k) / (2.7 * es (nW + k))) / ‖R2.p x‖ ^ 2 + 0) * f x ^ 2
      rw [WW_ap]; gcongr ?_*_; /-> ⊢ ∑ k ∈ range nE, ec (nW + k) * rexp (-es (nW + k) * ‖R2.p x‖ ^ 2) ≤ … + 0 -/ simpa only [zero_div, zero_add, add_zero] using sum_b _ _ c p
    --> this : II ((pw ((WW nW nE) f)) f) ≤ 0 * R2.V f + (4 * ∑ k ∈ range nE, ec (nW + k) / (2.7 * es (nW + k))) * R2.T f + 0 * ⟪f, f⟫
    rw [ipI, TX_T]; /-> ⊢ II ((pw ((WW nW nE) f)) f) ≤ tau / 2 * R2.T f -/ linarith [mul_le_mul_of_nonneg_right t (R2.T_nn f)]
  have Q (f) (k : f ∈ Clo (TV ⊤)) : ⟪WW nW nE f, f⟫ + 2*res 1*‖f‖ - res 1^2/sg2 ≤ QQ 1 f f := by
    have := Q_pos H f k
    --> this : 0 ≤ ((QQ 0) f) f
    have : 2*res 1*‖f‖ - sg2*‖f‖^2 ≤ res 1^2/sg2 := by rw [le_div_iff₀ s]; /-> ⊢ (2 * res 1 * ‖f‖ - sg2 * ‖f‖ ^ 2) * sg2 ≤ res 1 ^ 2 -/ linarith [sq_nonneg (res 1-sg2*‖f‖)]
    simp only [QQ_eq, ep, ka, if_true, one_ne_zero, if_false, real_inner_self_eq_norm_sq] at *; /-> n : ‖γ‖ ^ 2 = 15;  A : II (-(pw ((WW 0 nW) γ)) γ - (pw ((WW nW nE) γ)) γ) ≤ -1 * R2.V γ + 4 * beta * R2.T γ + c0 7 * ‖γ‖ ^ 2;  this : 0 ≤ eP / 2 * (TX f) f + kP * ‖f‖ ^ 2 - 1 / 2 * ⟪(WW 0 nW) f, f⟫ - (Bf f) f  ⊢ … ≤ (eP + tau) / 2 * (TX f) f + (kP + sg2) * ‖f‖ ^ 2 - 1 / 2 * ⟪(WW 0 nW) f, f⟫ - (Bf f) f -/ linarith [W2 f]
  have Q := Q _ (sub_mem cl (GG_clo 1))
  --> Q : ⟪(WW nW nE) (γ - GG 1), γ - GG 1⟫ + 2 * res 1 * ‖γ - GG 1‖ - res 1 ^ 2 / sg2 ≤ ((QQ 1) (γ - GG 1)) (γ - GG 1)
  have R := (abs_le.1 (QQ_res (z := 1) (by simp) (g := γ-GG 1) (by rw [map_sub, sy, GG_sw]))).1
  --> R : -(res 1 * ‖γ - GG 1‖) ≤ ((QQ 1) (GG 1)) (γ - GG 1) - ⟪FK (Um 1), γ - GG 1⟫
  have W := W1 (γ-GG 1-GG 1)
  --> W : 0 ≤ ⟪(WW nW nE) (γ - GG 1 - GG 1), γ - GG 1 - GG 1⟫
  have E := QQ_eq 1 γ γ
  --> E : ((QQ 1) γ) γ = ep 1 / 2 * (TX γ) γ + ka 1 * ⟪γ, γ⟫ - 1 / 2 * ⟪(WW 0 nW) γ, γ⟫ - (Bf γ) γ
  rw [map_sub, map_neg, ← ipI, ← ipI, ← TX_T] at A
  --> A : -⟪(WW 0 nW) γ, γ⟫ - ⟪(WW nW nE) γ, γ⟫ ≤ -1 * R2.V γ + 4 * beta * (TX γ) γ + c0 7 * ⟪γ, γ⟫
  rw [n, T] at A E
  --> A : -⟪(WW 0 nW) γ, γ⟫ - ⟪(WW nW nE) γ, γ⟫ ≤ -1 * R2.V γ + 4 * beta * ∑ i, TT (φ i) (φ i) + c0 7 * 15
  --> E : ((QQ 1) γ) γ = ep 1 / 2 * ∑ i, TT (φ i) (φ i) + ka 1 * 15 - 1 / 2 * ⟪(WW 0 nW) γ, γ⟫ - (Bf γ) γ
  simp only [map_sub, LinearMap.sub_apply, inner_sub_left, inner_sub_right, QQ_s 1 γ (GG 1)] at Q R W
  --> Q : ⟪(WW nW nE) γ, γ⟫ - ⟪(WW nW nE) (GG 1), γ⟫ - (⟪(WW nW nE) γ, GG 1⟫ - ⟪(WW nW nE) (GG 1), GG 1⟫) + 2 * res 1 * ‖γ - GG 1‖ - res 1 ^ 2 / sg2 ≤ ((QQ 1) γ) γ - ((QQ 1) (GG 1)) γ - (((QQ 1) (GG 1)) γ - ((QQ 1) (GG 1)) (GG 1))
  --> R : -(res 1 * ‖γ - GG 1‖) ≤ ((QQ 1) (GG 1)) γ - ((QQ 1) (GG 1)) (GG 1) - (⟪FK (Um 1), γ⟫ - ⟪FK (Um 1), GG 1⟫)
  --> W : 0 ≤ ⟪(WW nW nE) γ, γ⟫ - ⟪(WW nW nE) (GG 1), γ⟫ - ⟪(WW nW nE) (GG 1), γ⟫ - (⟪(WW nW nE) γ, GG 1⟫ - ⟪(WW nW nE) (GG 1), GG 1⟫ - ⟪(WW nW nE) (GG 1), GG 1⟫) - (⟪(WW nW nE) γ, GG 1⟫ - ⟪(WW nW nE) (GG 1), GG 1⟫ - ⟪(WW nW nE) (GG 1), GG 1⟫)
  rw [EX, ← gg2, ← Bf_GG, ← gg3, ← (Pr_G 1).ip, ← QQ_L 1 (GG_sw 1) (GG_sw 1), FK_lin 1 2 0 BB (Um 1) BB (by simp [KK])]
  --> ⊢ R2.V γ / 2 ≤ … - (1 * ⟪FK BB, γ⟫ + 2 * ⟪FK (Um 1), γ⟫ + 0 * ⟪FK BB, γ⟫) + 15 * (ka 1 + c0 7 / 2) - (((QQ 1) (GG 1)) (GG 1) - 2 * ⟪FK (Um 1), GG 1⟫ - res 1 ^ 2 / sg2 - ⟪(WW nW nE) (GG 1), GG 1⟫)
  linarith
end HF
namespace HF
open Numerics
def vec (x y z : ℝ) : E := !₂[x,y,z]
@[simp] lemma vec0 (x y z) : vec x y z 0 = x := rfl
@[simp] lemma vec1 (x y z) : vec x y z 1 = y := rfl
@[simp] lemma vec2 (x y z) : vec x y z 2 = z := rfl
lemma vext {x y : E} (h : x 0 = y 0 ∧ x 1 = y 1 ∧ x 2 = y 2) : x = y := by ext i; fin_cases i; /-> ⊢ x.ofLp ((fun i => i) ⟨0, ⋯⟩) = y.ofLp ((fun i => i) ⟨0, ⋯⟩) -/ exacts [h.1, h.2.1, h.2.2]
lemma vdist (a b c x y z) : ‖vec a b c - vec x y z‖^2 = d2 (a-x) (b-y) (c-z) := by rw [nsq]; /-> ⊢ (vec a b c - vec x y z).ofLp 0 ^ 2 + (vec a b c - vec x y z).ofLp 1 ^ 2 + (vec a b c - vec x y z).ofLp 2 ^ 2 = d2 (a - x) (b - y) (c - z) -/ simp [d2, sq]
lemma b0_eq : boys 0 = b0 := by ext; simp [boys, b0]
section
variable {a b : ℝ} (p : 0 < a) (q : 0 < b) (u v w x y z : ℝ)
include p q
lemma ipV : ⟪Ga a (vec u v w), Ga b (vec x y z)⟫ = gs a b (d2 (u-x) (v-y) (w-z)) := by rw [ip_Ga p q, ga, vdist]; /-> ⊢ pp * rr (a + b) * rexp (-(a * b / (a + b)) * d2 (u - x) (v - y) (w - z)) = gs a b (d2 (u - x) (v - y) (w - z)) -/ rfl
lemma pwV : pw (Ga a (vec u v w)) (Ga b (vec x y z)) = gk a b (d2 (u-x) (v-y) (w-z)) • Ga (a+b) (vec (md a u b x) (md a v b y) (md a w b z)) := by
  rw [pw_Ga p q, ga, vdist, gk]; congr 2; /-> ⊢ mid a (vec u v w) b (vec x y z) = vec (md a u b x) (md a v b y) (md a w b z) -/ exact vext (by simp [mid, md, div_eq_inv_mul, mul_add])
lemma lgV : ⟪La (Ga a (vec u v w)), Ga b (vec x y z)⟫ = gl a b (d2 (u-x) (v-y) (w-z)) := by rw [ip_LG p q, ipV p q, vdist]; simp only [gl, gs, gk]; /-> ⊢ (4 * (a * b / (a + b)) ^ 2 * d2 (u - x) (v - y) (w - z) - 6 * (a * b / (a + b))) * (cp * r3 (a + b) * rexp (-(a * b / (a + b)) * d2 (u - x) (v - y) (w - z))) = (4 * (a * b / (a + b)) * (a * b / (a + b)) * d2 (u - x) (v - y) (w - z) - 6 * (a * b / (a + b))) * (cp * r3 (a + b) * rexp (-(a * b / (a + b)) * d2 (u - x) (v - y) (w - z))) -/ ring
lemma llV : ⟪La (Ga a (vec u v w)), La (Ga b (vec x y z))⟫ = gq a b (d2 (u-x) (v-y) (w-z)) := by rw [ip_LL p q, ipV p q, vdist]; /-> ⊢ (a * b / (a + b)) ^ 2 * (16 * (a * b / (a + b) * d2 (u - x) (v - y) (w - z)) ^ 2 - 80 * (a * b / (a + b) * d2 (u - x) (v - y) (w - z)) + 60) * gs a b (d2 (u - x) (v - y) (w - z)) = gq a b (d2 (u - x) (v - y) (w - z)) -/ rfl
lemma ccV : CC (Ga a (vec u v w)) (Ga b (vec x y z)) = gC a b (d2 (u-x) (v-y) (w-z)) := by rw [CC_Ga p q, vdist, gC, b0_eq]; /-> ⊢ 2 * π * pp / (a * b * √(a + b)) * b0 (a * b / (a + b) * d2 (u - x) (v - y) (w - z)) = c2 / (a * b * √(a + b)) * b0 (a * b / (a + b) * d2 (u - x) (v - y) (w - z)) -/ rfl
end
lemma ma_p (j) : 0 < ma j := pos_p _
lemma la_p (z i) : 0 < la z i := pos_p _
def mg (j : ℕ) := Ga (ma j) (vec (mx j 0) (mx j 1) (mx j 2))
def lg (z i : ℕ) := Ga (la z i) (vec (lx z i 0) (lx z i 1) (lx z i 2))
def cen (k : ℕ) := vec (2.992*cu k 0) (2.992*cu k 1) (2.992*cu k 2)
lemma Vn_eq (f) : Vn f = ∑ k ∈ range 7, Zc k * VV (cen k) f := by
  have (k : Fin 7) : nuclei.get k = (Zc k, cen k) := by fin_cases k <;> simp [nuclei, Zc, cen, cu, vec]
  simp only [Vn, sum_range, this, LinearMap.sum_apply, LinearMap.smul_apply, smul_eq_mul]
lemma EN_eq : nuclearRepulsion nuclei = EN := by
  have : nuclei = [(Zc 0,cen 0),(Zc 1,cen 1),(Zc 2,cen 2),(Zc 3,cen 3),(Zc 4,cen 4),(Zc 5,cen 5),(Zc 6,cen 6)] := by simp [nuclei, Zc, cen, cu, vec]
  simp only [EN, ← vdist, sqrt_sq (norm_nonneg _), ← cen.eq_1, this]
  --> ⊢ nuclearRepulsion [(Zc 0, cen 0), (Zc 1, cen 1), (Zc 2, cen 2), (Zc 3, cen 3), (Zc 4, cen 4), (Zc 5, cen 5), (Zc 6, cen 6)] = ∑ x ∈ range 7, ∑ x_1 ∈ range (6 - x), Zc x * Zc (x + 1 + x_1) / ‖cen x - cen (x + 1 + x_1)‖
  simp [nuclearRepulsion, sum_range_succ, add_assoc]
lemma SM_eq (z i j) : ⟪lg z i, lg z j⟫ = SM z i j := ipV (la_p ..) (la_p ..) ..
lemma pw_lg (z i j) : pw (lg z i) (lg z j) = gk (la z i) (la z j) (dl z i j) • Ga (la z i+la z j) (vec (PX z i j 0) (PX z i j 1) (PX z i j 2)) := pwV (la_p ..) (la_p ..) ..
lemma LG_eq (z i j) : ⟪La (lg z i), lg z j⟫ = gl (la z i) (la z j) (dl z i j) := lgV (la_p ..) (la_p ..) ..
def uu (s i : ℕ) : O := ∑ a ∈ range (nl 1), uc s i a • lg 1 a
def uv (s i : ℕ) : O := ∑ a ∈ range 15, UT s i a • uu s a
lemma UG_eq (s i j) : ⟪uu s i, uu s j⟫ = UG s i j := by rw [uu, uu, isum]; /-> ⊢ ∑ i_1 ∈ range (nl 1), uc s i i_1 * ∑ j_1 ∈ range (nl 1), uc s j j_1 * ⟪lg 1 i_1, lg 1 j_1⟫ = UG s i j -/ simp only [SM_eq, UG]
lemma UN_eq (s i) : ⟪uv s i, uv s i⟫ = UN s i := by rw [uv, isum]; /-> ⊢ ∑ i_1 ∈ range 15, UT s i i_1 * ∑ j ∈ range 15, UT s i j * ⟪uu s i_1, uu s j⟫ = UN s i -/ simp only [UG_eq, UN]
open InnerProductSpace in
lemma uv_eq (s i) (h : i < 15) : gramSchmidt ℝ (uu s) i = uv s i := by
  induction i using Nat.strong_induction_on with | _ i ih =>
  --> ih : ∀ m < i, m < 15 → gramSchmidt ℝ (uu s) m = uv s m
  have e (a) : UT s i a = (if a = i then 1 else 0) - ∑ j ∈ range i, ⟪uv s j, uu s i⟫/UN s j * UT s j a := by
    rw [UT]; /-> ⊢ (if a = i then 1 else 0) - ∑ j ∈ range i, ((∑ b ∈ range 15, UT s j b * UG s b i) / ∑ b ∈ range 15, UT s j b * ∑ c ∈ range 15, UT s j c * UG s b c) * UT s j a = … -/ simp only [uv, sum_inner, real_inner_smul_left, UG_eq, UN]
  rw [eq_sub_of_add_eq (gramSchmidt_def'' ℝ (uu s) i).symm, uv]
  --> ⊢ uu s i - ∑ i_1 < i, (⟪gramSchmidt ℝ (uu s) i_1, uu s i⟫_ℝ / ↑‖gramSchmidt ℝ (uu s) i_1‖ ^ 2) • gramSchmidt ℝ (uu s) i_1 = ∑ a ∈ range 15, UT s i a • uu s a
  simp only [e, sub_smul, sum_sub_distrib, sum_smul, mul_smul]; congr 1; /-> ⊢ uu s i = ∑ x ∈ range 15, (if x = i then 1 else 0) • uu s x -/ simp [h]
  --> ⊢ … = ∑ x ∈ range 15, ∑ x_1 ∈ range i, (⟪uv s x_1, uu s i⟫_ℝ / UN s x_1) • UT s x_1 x • uu s x
  rw [sum_comm, Nat.Iio_eq_range]; refine sum_congr rfl fun j k => ?_
  --> j : ℕ;  k : j ∈ range i
  --> ⊢ (⟪gramSchmidt ℝ (uu s) j, uu s i⟫_ℝ / ↑‖gramSchmidt ℝ (uu s) j‖ ^ 2) • gramSchmidt ℝ (uu s) j = ∑ x ∈ range 15, (⟪uv s j, uu s i⟫_ℝ / UN s j) • UT s j x • uu s x
  rw [mem_range] at k
  --> k : j < i
  rw [ih j k (by omega), ← smul_sum, ← UN_eq, real_inner_self_eq_norm_sq]; /-> ⊢ (⟪uv s j, uu s i⟫_ℝ / ↑‖uv s j‖ ^ 2) • uv s j = (⟪uv s j, uu s i⟫_ℝ / ‖uv s j‖ ^ 2) • ∑ x ∈ range 15, UT s j x • uu s x -/ rfl
def uo (s : ℕ) (i : Fin 15) : O := ∑ a ∈ range (nl 1), UC s i a • lg 1 a
lemma uo_eq (s) : (fun i : Fin 15 => InnerProductSpace.gramSchmidtNormed ℝ (uu s) i.1) = uo s := by
  funext i; rw [InnerProductSpace.gramSchmidtNormed, uv_eq s i i.2, norm_eq_sqrt_real_inner, UN_eq]
  --> i : Fin 15  ⊢ (↑√(UN s ↑i))⁻¹ • uv s ↑i = uo s i
  simp only [uo, UC, uv, uu, smul_sum, div_eq_inv_mul, mul_smul, sum_smul]; /-> ⊢ ∑ x ∈ range 15, ∑ x_1 ∈ range (nl 1), (↑√(UN s ↑i))⁻¹ • UT s (↑i) x • uc s x x_1 • lg 1 x_1 = ∑ x ∈ range (nl 1), ∑ x_1 ∈ range 15, (√(UN s ↑i))⁻¹ • UT s (↑i) x_1 • uc s x_1 x • lg 1 x -/ exact sum_comm
lemma uo_b {W} [AddCommGroup W] [Module ℝ W] (B : O →ₗ[ℝ] O →ₗ[ℝ] W) (s) : ∑ i, B (uo s i) (uo s i) = ∑ a ∈ range (nl 1), ∑ b ∈ range (nl 1), UD s a b • B (lg 1 a) (lg 1 b) := by
  simp only [uo, LinearMap.map_sum₂, LinearMap.map_smul₂]; simp only [map_sum, map_smul, smul_sum, smul_smul]
  --> ⊢ ∑ x, ∑ x_1 ∈ range (nl 1), ∑ x_2 ∈ range (nl 1), (UC s (↑x) x_1 * UC s (↑x) x_2) • (B (lg 1 x_1)) (lg 1 x_2) = …
  rw [sum_comm]; sc; rw [sum_comm]; sc; /-> x✝² : x✝³ ∈ range (nl 1);  x✝ : x✝¹ ∈ range (nl 1)  ⊢ ∑ x, (UC s (↑x) x✝³ * UC s (↑x) x✝¹) • (B (lg 1 x✝³)) (lg 1 x✝¹) = UD s x✝³ x✝¹ • (B (lg 1 x✝³)) (lg 1 x✝¹) -/ rw [UD, sum_range, sum_smul]
lemma UE_eq (a b c d) : CC (pw (lg 1 a) (lg 1 b)) (pw (lg 1 c) (lg 1 d)) = UE a b c d := by
  simp only [pw_lg, map_smul, LinearMap.smul_apply, smul_eq_mul, ccV (add_pos (la_p ..) (la_p ..)) (add_pos (la_p ..) (la_p ..)), UE, UK, UX]; /-> ⊢ gk (la 1 c) (la 1 d) (dl 1 c d) * (gk (la 1 a) (la 1 b) (dl 1 a b) * gC (la 1 a + la 1 b) (la 1 c + la 1 d) (d2 (PX 1 a b 0 - PX 1 c d 0) (PX 1 a b 1 - PX 1 c d 1) (PX 1 a b 2 - PX 1 c d 2))) = gk (la 1 a) (la 1 b) (dl 1 a b) * gk (la 1 c) (la 1 d) (dl 1 c d) * gC (la 1 a + la 1 b) (la 1 c + la 1 d) (d2 (PX 1 a b 0 - PX 1 c d 0) (PX 1 a b 1 - PX 1 c d 1) (PX 1 a b 2 - PX 1 c d 2)) -/ ring
lemma upper_eq : En (uo 0) (uo 1) = Numerics.upper := by
  have h (s) : ∑ i, (TT (uo s i) (uo s i)/2 - Vn (pw (uo s i) (uo s i))) = ∑ a ∈ range (nl 1), ∑ b ∈ range (nl 1), UD s a b * UH a b := by
    obtain ⟨B,e⟩ : ∃ B : O →ₗ[ℝ] O →ₗ[ℝ] ℝ, ∀ f g, B f g = -⟪La f,g⟫/2 - Vn (pw f g) := ⟨(-1/2:ℝ) • (innerₗ O ∘ₗ La) - pw.compr₂ Vn, by intros; simp; /-> f✝ g✝ : O  ⊢ -1 / 2 * ⟪La f✝, g✝⟫ = -⟪La f✝, g✝⟫ / 2 -/ ring⟩
    refine Eq.trans (by simp only [e, La_ip, neg_neg]) ((uo_b B s).trans ?_); sc; sc
    --> x✝² : x✝³ ∈ range (nl 1);  x✝ : x✝¹ ∈ range (nl 1)
    --> ⊢ UD s x✝³ x✝¹ • (B (lg 1 x✝³)) (lg 1 x✝¹) = UD s x✝³ x✝¹ * UH x✝³ x✝¹
    rw [e, LG_eq, pw_lg, map_smul]; /-> ⊢ UD s x✝³ x✝¹ • (-gl (la 1 x✝³) (la 1 x✝¹) (dl 1 x✝³ x✝¹) / 2 - gk (la 1 x✝³) (la 1 x✝¹) (dl 1 x✝³ x✝¹) • Vn (Ga (la 1 x✝³ + la 1 x✝¹) (vec (PX 1 x✝³ x✝¹ 0) (PX 1 x✝³ x✝¹ 1) (PX 1 x✝³ x✝¹ 2)))) = UD s x✝³ x✝¹ * UH x✝³ x✝¹ -/ simp only [Vn_eq, VV_Ga (add_pos (la_p ..) (la_p ..)), cen, vdist, UH, b0_eq, UK, UX, smul_eq_mul]
  let S (f : ℕ → ℕ → ℕ → ℕ → ℝ) := ∑ a ∈ range (nl 1), ∑ b ∈ range (nl 1), ∑ c ∈ range (nl 1), ∑ d ∈ range (nl 1), f a b c d * UE a b c d
  have ds (s a b) : UD s a b = UD s b a := by simp only [UD, mul_comm]
  have e1 (a b c d) : UE a b c d = UE a b d c := by rw [← UE_eq, ← UE_eq, pw_comm (lg 1 c)]
  have e2 (a b c d) : UE a b c d = UE c d a b := by rw [← UE_eq, ← UE_eq, CC_c]
  have j : CC (rho (uo 0) + rho (uo 1)) (rho (uo 0) + rho (uo 1)) = S fun a b c d => (UD 0 a b+UD 1 a b)*(UD 0 c d+UD 1 c d) := by
    simp only [rho, uo_b]; simp only [← sum_add_distrib, ← add_smul, LinearMap.map_sum₂, LinearMap.map_smul₂]; /-> ⊢ ∑ x ∈ range (nl 1), ∑ x_1 ∈ range (nl 1), (UD 0 x x_1 + UD 1 x x_1) • (CC ((pw (lg 1 x)) (lg 1 x_1))) (∑ x ∈ range (nl 1), ∑ x_2 ∈ range (nl 1), (UD 0 x x_2 + UD 1 x x_2) • (pw (lg 1 x)) (lg 1 x_2)) = … -/ simp only [map_sum, map_smul, UE_eq, S, smul_eq_mul, mul_sum, mul_assoc]
  have x (s) : R2.V (gam (uo s)) = S fun a b c d => UD s a c*UD s b d := by
    simp only [Fr.VB, gam, uo_b]; simp only [LinearMap.map_sum₂, LinearMap.map_smul₂]; simp only [map_sum, map_smul, B_tn, UE_eq, S, smul_eq_mul, mul_sum, mul_assoc]; sc; /-> x✝ : x✝¹ ∈ range (nl 1)  ⊢ ∑ x ∈ range (nl 1), ∑ x_1 ∈ range (nl 1), ∑ i ∈ range (nl 1), UD s x✝¹ x * (UD s x_1 i * UE x✝¹ x_1 x i) = ∑ x ∈ range (nl 1), ∑ x_1 ∈ range (nl 1), ∑ x_2 ∈ range (nl 1), UD s x✝¹ x_1 * (UD s x x_2 * UE x✝¹ x x_1 x_2) -/ exact sum_comm
  have y (s) : (S fun a b c d => UD s a c*UD s b d) = S fun a b c d => UD s a d*UD s b c := by sc; sc; rw [sum_comm]; sc; sc; /-> x✝⁶ : x✝⁷ ∈ range (nl 1);  x✝⁴ : x✝⁵ ∈ range (nl 1);  x✝² : x✝³ ∈ range (nl 1);  x✝ : x✝¹ ∈ range (nl 1)  ⊢ (fun a b c d => UD s a c * UD s b d) x✝⁷ x✝⁵ x✝¹ x✝³ * UE x✝⁷ x✝⁵ x✝¹ x✝³ = (fun a b c d => UD s a d * UD s b c) x✝⁷ x✝⁵ x✝³ x✝¹ * UE x✝⁷ x✝⁵ x✝³ x✝¹ -/ rw [e1]
  have w : S UW = (S fun a b c d => (UD 0 a b+UD 1 a b)*(UD 0 c d+UD 1 c d)) - ((S fun a b c d => UD 0 a c*UD 0 b d)+(S fun a b c d => UD 0 a d*UD 0 b c)+(S fun a b c d => UD 1 a c*UD 1 b d)+(S fun a b c d => UD 1 a d*UD 1 b c))/2 := by
    simp only [S, ← sum_add_distrib, sum_div, ← sum_sub_distrib]; sc; sc; sc; sc; rw [UW]; /-> x✝⁷ : ℕ;  x✝⁶ : x✝⁷ ∈ range (nl 1);  x✝⁵ : ℕ;  x✝⁴ : x✝⁵ ∈ range (nl 1);  x✝³ : ℕ;  x✝² : x✝³ ∈ range (nl 1);  x✝¹ : ℕ;  x✝ : x✝¹ ∈ range (nl 1)  ⊢ (long) -/ ring
  have w1 (a b c d) : UW a b c d * UE a b c d = UW a b d c * UE a b d c := by rw [e1]; simp only [UW, ds _ d c]; /-> ⊢ ((UD 0 a b + UD 1 a b) * (UD 0 c d + UD 1 c d) - (UD 0 a c * UD 0 b d + UD 0 a d * UD 0 b c + UD 1 a c * UD 1 b d + UD 1 a d * UD 1 b c) / 2) * UE a b d c = ((UD 0 a b + UD 1 a b) * (UD 0 c d + UD 1 c d) - (UD 0 a d * UD 0 b c + UD 0 a c * UD 0 b d + UD 1 a d * UD 1 b c + UD 1 a c * UD 1 b d) / 2) * UE a b d c -/ ring
  have w2 (a b c d) : UW a b c d * UE a b c d = UW c d a b * UE c d a b := by rw [e2]; simp only [UW, ds _ c a, ds _ c b, ds _ d a, ds _ d b]; /-> ⊢ ((UD 0 a b + UD 1 a b) * (UD 0 c d + UD 1 c d) - (UD 0 a c * UD 0 b d + UD 0 a d * UD 0 b c + UD 1 a c * UD 1 b d + UD 1 a d * UD 1 b c) / 2) * UE c d a b = ((UD 0 c d + UD 1 c d) * (UD 0 a b + UD 1 a b) - (UD 0 a c * UD 0 b d + UD 0 b c * UD 0 a d + UD 1 a c * UD 1 b d + UD 1 b c * UD 1 a d) / 2) * UE c d a b -/ ring
  have t : S UW = ∑ a ∈ range (nl 1), ∑ c ∈ range (a+1), wt a c * ∑ b ∈ range (a+1), wt a b * ∑ d ∈ range (c+1), wt c d * (UW a b c d * UE a b c d) := by
    rw [← tri _ _ fun a c => by simp only [mul_sum]; rw [sum_comm]; sc; sc; rw [w2]; /-> a c x✝³ : ℕ;  x✝² : x✝³ ∈ range (c + 1);  x✝¹ : ℕ;  x✝ : x✝¹ ∈ range (a + 1)  ⊢ wt a x✝¹ * (wt c x✝³ * (UW c x✝³ a x✝¹ * UE c x✝³ a x✝¹)) = wt c x✝³ * (wt a x✝¹ * (UW c x✝³ a x✝¹ * UE c x✝³ a x✝¹)) -/ ring]
    --> ⊢ S UW = ∑ i ∈ range (nl 1), ∑ j ∈ range (nl 1), ∑ b ∈ range (i + 1), wt i b * ∑ d ∈ range (j + 1), wt j d * (UW i b j d * UE i b j d)
    simp only [S]; rw [tri _ _ fun a b => by sc; sc; rw [w2, w1, w2]]; sc
    --> x✝¹ : ℕ;  x✝ : x✝¹ ∈ range (nl 1)
    --> ⊢ ∑ j ∈ range (x✝¹ + 1), wt x✝¹ j * ∑ c ∈ range (nl 1), ∑ d ∈ range (nl 1), UW x✝¹ j c d * UE x✝¹ j c d = ∑ j ∈ range (nl 1), ∑ b ∈ range (x✝¹ + 1), wt x✝¹ b * ∑ d ∈ range (j + 1), wt j d * (UW x✝¹ b j d * UE x✝¹ b j d)
    rw [sum_comm]; sc; /-> x✝² : x✝³ ∈ range (nl 1);  x✝ : x✝¹ ∈ range (x✝³ + 1)  ⊢ wt x✝³ x✝¹ * ∑ c ∈ range (nl 1), ∑ d ∈ range (nl 1), UW x✝³ x✝¹ c d * UE x✝³ x✝¹ c d = ∑ x ∈ range (nl 1), wt x✝³ x✝¹ * ∑ d ∈ range (x + 1), wt x d * (UW x✝³ x✝¹ x d * UE x✝³ x✝¹ x d) -/ rw [tri _ _ (w1 _ _), mul_sum]
  rw [Numerics.upper, ← t, w, ← y, ← y, En, one, one, h, h, j, x, x, EN_eq]; simp only [add_mul _ _ (UH ..), sum_add_distrib]; ring

def Sg (g : ℕ) (x : E) : E := vec (sy g 0 (x 0) (x 1) (x 2)) (sy g 1 (x 0) (x 1) (x 2)) (sy g 2 (x 0) (x 1) (x 2))
lemma Sg_i {g} (h : g < 3) : ∃ L : E ≃ₗᵢ[ℝ] E, ⇑L = Sg g := by
  have a (x y) : Sg g (x+y) = Sg g x + Sg g y := vext (by interval_cases g <;> simp [Sg, sy, add_comm])
  have b (c : ℝ) (x) : Sg g (c • x) = c • Sg g x := vext (by interval_cases g <;> simp [Sg, sy])
  have c (x) : Sg g (Sg g x) = x := vext (by interval_cases g <;> simp [Sg, sy])
  have d (x) : ‖Sg g x‖^2 = ‖x‖^2 := by rw [nsq, nsq]; /-> ⊢ (Sg g x).ofLp 0 ^ 2 + (Sg g x).ofLp 1 ^ 2 + (Sg g x).ofLp 2 ^ 2 = x.ofLp 0 ^ 2 + x.ofLp 1 ^ 2 + x.ofLp 2 ^ 2 -/ interval_cases g <;> simp [Sg, sy] <;> ring
  exact ⟨⟨.ofInvolutive ⟨⟨Sg g, a⟩, b⟩ c, fun x => (sq_eq_sq₀ (norm_nonneg _) (norm_nonneg _)).1 (d x)⟩, rfl⟩
def Sy (F : E → ℝ) := ∀ g < 3, ∀ x, F (Sg g x) = F x
lemma Sg_ga {g} (h : g < 3) (a A x) : ga a (Sg g A) (Sg g x) = ga a A x := by obtain ⟨L,e⟩ := Sg_i h; /-> L : E ≃ₗᵢ[ℝ] E;  e : ⇑L = Sg g -/ simp only [← e, ga, ← map_sub, L.norm_map]
lemma Sy.ph {W : O} (h : Sy W) {p} (k : 0 < p) : Sy fun x => ⟪W, Ga p x⟫ := fun g l x => by
  --> ⊢ (fun x => ⟪W, Ga p x⟫) (Sg g x) = (fun x => ⟪W, Ga p x⟫) x
  obtain ⟨L,e⟩ := Sg_i l
  --> L : E ≃ₗᵢ[ℝ] E;  e : ⇑L = Sg g
  simp only [ip, Ga_ap k]; rw [← integral_comp L]; /-> ⊢ ∫ (x_1 : E), W (L x_1) * ga p (Sg g x) (L x_1) = ∫ (x_1 : E), W x_1 * ga p x x_1 -/ simp only [e, h g l, Sg_ga l]
lemma Sy.s1 {F} (h : Sy F) (x y z) : F (vec y x z) = F (vec x y z) := by simpa [Sg, sy] using h 1 (by simp) (vec x y z)
lemma Sy.s2 {F} (h : Sy F) (x y z) : F (vec x z y) = F (vec x y z) := by simpa [Sg, sy] using h 2 (by simp) (vec x y z)
lemma Sy.ab {F} (h : Sy F) (x y z) : F (vec |x| |y| |z|) = F (vec x y z) := by
  have a (x y z) : F (vec |x| y z) = F (vec x y z) := by
    rcases abs_choice x with e | e <;> rw [e]; /-> e : |x| = -x  ⊢ F (vec (-x) y z) = F (vec x y z) -/ simpa [Sg, sy] using h 0 (by simp) (vec x y z)
  rw [a, h.s1, a, h.s2, h.s1, a, h.s1, h.s2, h.s1]
def Pot (c : ℕ → ℝ) : O := ∑ j ∈ range nM, c j • mg j
lemma Pot_sy (H : Facts) (c : ℝ → ℝ → ℝ → ℝ → ℝ) : Sy (Pot fun j => c (ma j) (cd 0 j) (cd 1 j) (cd 2 j)) := fun g h x => by
  --> ⊢ (Pot fun j => c (ma j) (cd 0 j) (cd 1 j) (cd 2 j)) (Sg g x) = (Pot fun j => c (ma j) (cd 0 j) (cd 1 j) (cd 2 j)) x
  obtain ⟨-,-,-,-,-,-,-,P,-⟩ := H
  --> P : ∀ g < 3, ∀ j < nM, perm g j < nM ∧ perm g (perm g j) = j ∧ ma (perm g j) = ma j ∧ ∀ c < 3, cd c (perm g j) = cd c j ∧ mu (perm g j) c = sy g c (mu j 0) (mu j 1) (mu j 2)
  have P (j) (k : j ∈ range nM) := P g h j (mem_range.1 k)
  --> P : ∀ j ∈ range nM, …
  simp only [Pot, sum_ap, smul_ap, mg, Ga_ap (ma_p _)]; symm
  --> ⊢ ∑ i ∈ range nM, c (ma i) (cd 0 i) (cd 1 i) (cd 2 i) * ga (ma i) (vec (mx i 0) (mx i 1) (mx i 2)) x = ∑ i ∈ range nM, c (ma i) (cd 0 i) (cd 1 i) (cd 2 i) * ga (ma i) (vec (mx i 0) (mx i 1) (mx i 2)) (Sg g x)
  refine sum_nbij' (perm g) (perm g) (fun j k => mem_range.2 (P j k).1) (fun j k => mem_range.2 (P j k).1) (fun j k => (P j k).2.1) (fun j k => (P j k).2.1) fun j k => ?_
  --> j : ℕ;  k : j ∈ range nM
  --> ⊢ c (ma j) (cd 0 j) (cd 1 j) (cd 2 j) * ga (ma j) (vec (mx j 0) (mx j 1) (mx j 2)) x = c (ma (perm g j)) (cd 0 (perm g j)) (cd 1 (perm g j)) (cd 2 (perm g j)) * ga (ma (perm g j)) (vec (mx (perm g j) 0) (mx (perm g j) 1) (mx (perm g j) 2)) (Sg g x)
  obtain ⟨-,-,a,b⟩ := P j k
  --> a : ma (perm g j) = ma j
  --> b : ∀ c < 3, cd c (perm g j) = cd c j ∧ mu (perm g j) c = sy g c (mu j 0) (mu j 1) (mu j 2)
  rw [← Sg_ga h]; simp only [a, mx, b 0 (by simp), b 1 (by simp), b 2 (by simp)]; congr 2
  --> ⊢ Sg g (vec (2.992 * mu j 0) (2.992 * mu j 1) (2.992 * mu j 2)) = vec (2.992 * sy g 0 (mu j 0) (mu j 1) (mu j 2)) (2.992 * sy g 1 (mu j 0) (mu j 1) (mu j 2)) (2.992 * sy g 2 (mu j 0) (mu j 1) (mu j 2))
  interval_cases g <;> simp [Sg, sy]
lemma cd_sy (H : Facts) {t} (h : t < 2) : Sy (Pot (cd t)) := by interval_cases t; /-> h : 0 < 2  ⊢ Sy ⇑(Pot (cd 0)) -/ exacts [Pot_sy H fun _ a _ _ => a, Pot_sy H fun _ _ a _ => a]
lemma lo_nn {a} (h : 0 < a) (p q) : 0 ≤ lo a p q := by
  unfold lo; split_ifs with k; swap; /-> k : ¬a * |p * p - q * q| ≤ 2  ⊢ 0 ≤ 0 -/ rfl
  --> k : a * |p * p - q * q| ≤ 2  ⊢ 0 ≤ rexp (-a * (p * p + q * q) / 2) * (1 + a * (q * q - p * p) / 2)
  exact mul_nonneg (exp_pos _).le (by linarith [mul_le_mul_of_nonneg_left (le_abs_self (p*p-q*q)) h.le])
lemma seg {a s : ℝ} (h : 0 < a) (s0 : 0 ≤ s) (s1 : 0 ≤ 1-s) (p q : ℝ) : (1-s)*lo a p q + s*lo a q p ≤ exp (-a*((1-s)*p+s*q)^2) ∧ exp (-a*((1-s)*p+s*q)^2) ≤ (1-s)*hi a p q + s*hi a q p := by
  constructor
  --> ⊢ (1 - s) * lo a p q + s * lo a q p ≤ rexp (-a * ((1 - s) * p + s * q) ^ 2)
  · simp only [lo, abs_sub_comm (q*q), add_comm (q*q)]; split_ifs; swap; /-> h✝ : ¬a * |p * p - q * q| ≤ 2  ⊢ (1 - s) * 0 + s * 0 ≤ rexp (-a * ((1 - s) * p + s * q) ^ 2) -/ simp [(exp_pos _).le]
    --> h✝ : a * |p * p - q * q| ≤ 2
    --> ⊢ (1 - s) * (rexp (-a * (p * p + q * q) / 2) * (1 + a * (q * q - p * p) / 2)) + s * (rexp (-a * (p * p + q * q) / 2) * (1 + a * (p * p - q * q) / 2)) ≤ …
    have : exp (-a*(p*p+q*q)/2) * ((1-2*s)*a*(q*q-p*p)/2+1) ≤ exp (-a*((1-s)*p+s*q)^2) := by
      grw [add_one_le_exp]; rw [← exp_add, exp_le_exp]; /-> ⊢ -a * (p * p + q * q) / 2 + (1 - 2 * s) * a * (q * q - p * p) / 2 ≤ -a * ((1 - s) * p + s * q) ^ 2 -/ linarith [show 0 ≤ a*s*(1-s)*(p-q)^2 by positivity]
    linarith
  --> ⊢ rexp (-a * ((1 - s) * p + s * q) ^ 2) ≤ (1 - s) * hi a p q + s * hi a q p
  · simp only [hi, show a*(q-p)*(q-p) = a*(p-q)*(p-q) by ring, min_comm q, max_comm q]; split_ifs
    --> h✝ : a * (p - q) * (p - q) ≤ 1
    --> ⊢ … ≤ (1 - s) * rexp (-a * p * p + a * (p - q) * (p - q) / 4) + s * rexp (-a * q * q + a * (p - q) * (p - q) / 4)
    · refine le_trans ?_ (convexOn_exp.2 trivial trivial s1 s0 (by ring)); simp only [smul_eq_mul, exp_le_exp]
      --> ⊢ -a * ((1 - s) * p + s * q) ^ 2 ≤ (1 - s) * … + s * …
      linarith [show 0 ≤ a*((p-q)*(2*s-1))^2 by positivity]
    --> h✝ : ¬a * (p - q) * (p - q) ≤ 1
    --> ⊢ … ≤ (1 - s) * rexp (-a * max 0 (max (min p q) (-max p q)) ^ 2) + s * rexp (-a * max 0 (max (min p q) (-max p q)) ^ 2)
    rw [← add_mul, sub_add_cancel, one_mul, ← sq_abs]; simp only [neg_mul]; gcongr
    --> ⊢ max 0 (max (min p q) (-max p q)) ≤ |(1 - s) * p + s * q|
    exact max_le (abs_nonneg _) (max_le ((Convex.min_le_combo p q s1 s0 (by ring)).trans (le_abs_self _)) ((neg_le_neg (Convex.combo_le_max p q s1 s0 (by ring))).trans (neg_le_abs _)))
lemma cell (h : xg 0 = 0) (x : ℝ) : ∃ (i : ℕ) (s : ℝ), i ≤ nX ∧ 0 ≤ s ∧ 0 ≤ 1-s ∧ ∀ a m, 0 < a → m ≤ xg nX →
    (1-s)*LO i a m + s*LO (i+1) a m ≤ exp (-a*(|x|-m)^2) ∧ exp (-a*(|x|-m)^2) ≤ (1-s)*HI i a m + s*HI (i+1) a m := by
  rcases grid xg nX |x| with k | k | ⟨i,p,k,l⟩
  --> k : |x| < xg 0
  · linarith [abs_nonneg x]
  --> k : xg nX ≤ |x|
  · refine ⟨nX, 0, le_rfl, le_rfl, by simp, fun a m p q => ⟨by simp [LO, (exp_pos _).le], ?_⟩⟩
    --> a m : ℝ;  p : 0 < a;  q : m ≤ xg nX
    --> ⊢ rexp (-a * (|x| - m) ^ 2) ≤ (1 - 0) * HI nX a m + 0 * HI (nX + 1) a m
    have := (seg p le_rfl (by simp) (xg nX-m) (xg (nX+1)-m)).2
    --> this : rexp (-a * ((1 - 0) * (xg nX - m) + 0 * (xg (nX + 1) - m)) ^ 2) ≤ (1 - 0) * hi a (xg nX - m) (xg (nX + 1) - m) + 0 * hi a (xg (nX + 1) - m) (xg nX - m)
    simp only [sub_zero, one_mul, zero_mul, add_zero, neg_mul] at *
    --> this : rexp (-(a * (xg nX - m) ^ 2)) ≤ hi a (xg nX - m) (xg (nX + 1) - m)
    --> ⊢ rexp (-(a * (|x| - m) ^ 2)) ≤ HI nX a m
    exact le_max_of_le_left (le_trans (by have := sub_nonneg.2 q; gcongr) this)
  --> i : ℕ;  p : i < nX;  k : xg i ≤ |x|;  l : |x| < xg (i + 1)
  obtain ⟨t,s,t0,s0,tw,e⟩ := (Convex.mem_Icc (k.trans l.le)).1 ⟨k,l.le⟩
  --> t s : ℝ;  t0 : 0 ≤ t;  s0 : 0 ≤ s;  tw : t + s = 1;  e : t * xg i + s * xg (i + 1) = |x|
  obtain rfl : t = 1-s := by linarith
  refine ⟨i, s, p.le, s0, t0, fun a m ha _ => ?_⟩
  --> a m : ℝ;  ha : 0 < a;  x✝ : m ≤ xg nX
  rw [show |x|-m = (1-s)*(xg i-m)+s*(xg (i+1)-m) by linarith]
  --> ⊢ … ≤ rexp (-a * ((1 - s) * (xg i - m) + s * (xg (i + 1) - m)) ^ 2) ∧ rexp (-a * ((1 - s) * (xg i - m) + s * (xg (i + 1) - m)) ^ 2) ≤ …
  refine ⟨le_trans ?_ (seg ha s0 t0 _ _).1, (seg ha s0 t0 _ _).2.trans ?_⟩ <;> gcongr
  --> ⊢ LO i a m ≤ lo a (xg i - m) (xg (i + 1) - m)
  · simp [LO, p]
  --> ⊢ LO (i + 1) a m ≤ lo a (xg (i + 1) - m) (xg i - m)
  · unfold LO; split_ifs; simp; /-> h✝ : ¬i + 1 < nX  ⊢ 0 ≤ lo a (xg (i + 1) - m) (xg i - m) -/ exact lo_nn ha ..
  --> ⊢ hi a (xg i - m) (xg (i + 1) - m) ≤ HI i a m
  all_goals simp [HI]
lemma cover (H : Facts) {t} (h : t < 2) (x) : 0 ≤ cc t + Pot (co t) x := by
  have S : Sy (Pot (co t)) := Pot_sy H fun m a b c => if t = 0 then 2*m*c-a-2*b else -c
  obtain ⟨-,-,-,-,-,-,-,-,⟨z,M,P⟩,-⟩ := H
  --> z : xg 0 = 0;  M : ∀ j < nM, ∀ c < 3, mx j c ≤ xg nX
  --> P : ∀ t < 2, ∀ i < nX + 2, ∀ k < min (i + 2) (nX + 2), ∀ l < min (k + 2) (nX + 2), 0 ≤ cc t + ∑ j ∈ range nM, fb t i j * fa t 1 k j * fa t 2 l j
  choose I s i0 s0 s1 B using cell z
  --> I : ℝ → ℕ;  s : ℝ → ℝ;  i0 : ∀ (x : ℝ), I x ≤ nX;  s0 : ∀ (x : ℝ), 0 ≤ s x
  --> s1 : ∀ (x : ℝ), 0 ≤ 1 - s x
  --> B : ∀ (x a m : ℝ), 0 < a → m ≤ xg nX → (1 - s x) * LO (I x) a m + s x * LO (I x + 1) a m ≤ rexp (-a * (|x| - m) ^ 2) ∧ rexp (-a * (|x| - m) ^ 2) ≤ (1 - s x) * HI (I x) a m + s x * HI (I x + 1) a m
  have A (x y z) (p : I y ≤ I x) (q : I z ≤ I y) : 0 ≤ cc t + Pot (co t) (vec x y z) := by
    rw [← S.ab]
    --> ⊢ 0 ≤ cc t + (Pot (co t)) (vec |x| |y| |z|)
    let w (x) (a : ℕ) := if a = 0 then 1-s x else s x
    have wn (x a) : 0 ≤ w x a := by simp only [w]; split_ifs; /-> h✝ : a = 0  ⊢ 0 ≤ 1 - s x -/ exacts [s1 x, s0 x]
    have := sum_nonneg (s := range 2) fun a ha => mul_nonneg (wn x a) (sum_nonneg (s := range 2) fun b hb => mul_nonneg (wn y b) (sum_nonneg (s := range 2) fun c hc =>
      mul_nonneg (wn z c) (P t h (I x+a) (by have := i0 x; rw [mem_range] at *; omega) (I y+b) (by have := i0 x; rw [mem_range] at *; omega) (I z+c) (by have := i0 x; rw [mem_range] at *; /-> a : ℕ;  ha : a < 2;  b : ℕ;  hb : b < 2;  c : ℕ;  hc : c < 2;  this : I x ≤ nX  ⊢ I z + c < min (I y + b + 2) (nX + 2) -/ omega))))
    --> this : 0 ≤ ∑ i ∈ range 2, w x i * ∑ i_1 ∈ range 2, w y i_1 * ∑ i_2 ∈ range 2, w z i_2 * (cc t + ∑ j ∈ range nM, fb t (I x + i) j * fa t 1 (I y + i_1) j * fa t 2 (I z + i_2) j)
    let L (c x j) := (1-s x)*fa t c (I x) j + s x*fa t c (I x+1) j
    refine this.trans (le_trans (b := cc t + ∑ j ∈ range nM, co t j*(L 0 x j*L 1 y j*L 2 z j)) (le_of_eq ?_) ?_)
    --> ⊢ ∑ i ∈ range 2, w x i * ∑ i_1 ∈ range 2, w y i_1 * ∑ i_2 ∈ range 2, w z i_2 * (cc t + ∑ j ∈ range nM, fb t (I x + i) j * fa t 1 (I y + i_1) j * fa t 2 (I z + i_2) j) = cc t + ∑ j ∈ range nM, co t j * (L 0 x j * L 1 y j * L 2 z j)
    · have e (x) (f : ℕ → ℕ → ℝ) : ∑ a ∈ range 2, w x a * (cc t + ∑ j ∈ range nM, f a j) = cc t + ∑ j ∈ range nM, ((1-s x)*f 0 j + s x*f 1 j) := by
        simp [sum_range_succ, w, sum_add_distrib, ← mul_sum]; /-> ⊢ (1 - s x) * (cc t + ∑ j ∈ range nM, f 0 j) + s x * (cc t + ∑ j ∈ range nM, f 1 j) = cc t + ((1 - s x) * ∑ j ∈ range nM, f 0 j + s x * ∑ j ∈ range nM, f 1 j) -/ ring
      simp only [e]; congr 1; sc; simp only [fb, L, add_zero]; /-> x✝ : x✝¹ ∈ range nM  ⊢ (long) -/ ring
    --> ⊢ cc t + ∑ j ∈ range nM, co t j * (L 0 x j * L 1 y j * L 2 z j) ≤ cc t + (Pot (co t)) (vec |x| |y| |z|)
    simp only [Pot, sum_ap, smul_ap]; refine add_le_add le_rfl (sum_le_sum fun j k => ?_)
    --> j : ℕ;  k : j ∈ range nM
    --> ⊢ co t j * (L 0 x j * L 1 y j * L 2 z j) ≤ co t j * (mg j) (vec |x| |y| |z|)
    have B (x c) (l : c < 3 := by omega) := B x _ _ (ma_p j) (M j (mem_range.1 k) c l)
    --> B : ∀ (x : ℝ) (c : ℕ), autoParam (c < 3) cover._auto_1_7 → (1 - s x) * LO (I x) (ma j) (mx j c) + s x * LO (I x + 1) (ma j) (mx j c) ≤ rexp (-ma j * (|x| - mx j c) ^ 2) ∧ rexp (-ma j * (|x| - mx j c) ^ 2) ≤ (1 - s x) * HI (I x) (ma j) (mx j c) + s x * HI (I x + 1) (ma j) (mx j c)
    rw [mg, Ga_ap (ma_p j), ga, nsq]; simp only [PiLp.sub_apply, vec0, vec1, vec2, mul_add (-ma j), exp_add]
    --> ⊢ … ≤ co t j * (rexp (-ma j * (|x| - mx j 0) ^ 2) * rexp (-ma j * (|y| - mx j 1) ^ 2) * rexp (-ma j * (|z| - mx j 2) ^ 2))
    have m3 {a b c A B C : ℝ} (_ : a ≤ A) (_ : b ≤ B) (_ : c ≤ C) (h : 0 ≤ a) (k : 0 ≤ b) (_ : 0 ≤ c) : a*b*c ≤ A*B*C := by
      have : 0 ≤ A := by linarith
      have : 0 ≤ B := by linarith
      gcongr
    have n (i m) : 0 ≤ LO i (ma j) m := by unfold LO; /-> ⊢ 0 ≤ if i < nX then min (lo (ma j) (xg i - m) (xg (i + 1) - m)) (lo (ma j) (xg i - m) (xg (i - 1) - m)) else 0 -/ split_ifs <;> simp [lo_nn (ma_p j)]
    have n (x m) := add_nonneg (mul_nonneg (s1 x) (n (I x) m)) (mul_nonneg (s0 x) (n (I x+1) m))
    --> n : ∀ (x m : ℝ), 0 ≤ (1 - s x) * LO (I x) (ma j) m + s x * LO (I x + 1) (ma j) m
    simp only [L, fa]; split_ifs with c
    --> c : 0 ≤ co t j
    --> ⊢ co t j * (((1 - s x) * LO (I x) (ma j) (mx j 0) + s x * LO (I x + 1) (ma j) (mx j 0)) * ((1 - s y) * LO (I y) (ma j) (mx j 1) + s y * LO (I y + 1) (ma j) (mx j 1)) * ((1 - s z) * LO (I z) (ma j) (mx j 2) + s z * LO (I z + 1) (ma j) (mx j 2))) ≤ …
    · exact mul_le_mul_of_nonneg_left (m3 (B x 0).1 (B y 1).1 (B z 2).1 (n ..) (n ..) (n ..)) c
    --> c : ¬0 ≤ co t j
    --> ⊢ co t j * (((1 - s x) * HI (I x) (ma j) (mx j 0) + s x * HI (I x + 1) (ma j) (mx j 0)) * ((1 - s y) * HI (I y) (ma j) (mx j 1) + s y * HI (I y + 1) (ma j) (mx j 1)) * ((1 - s z) * HI (I z) (ma j) (mx j 2) + s z * HI (I z + 1) (ma j) (mx j 2))) ≤ …
    · exact mul_le_mul_of_nonpos_left (m3 (B x 0).2 (B y 1).2 (B z 2).2 (exp_pos _).le (exp_pos _).le (exp_pos _).le) (not_le.1 c).le
  have A (x y z) (p : I z ≤ I y) : 0 ≤ cc t + Pot (co t) (vec x y z) := by
    rcases le_total (I y) (I x) with a | a; /-> a : I y ≤ I x -/ exact A _ _ _ a p
    --> a : I x ≤ I y
    rw [S.s1]; rcases le_total (I z) (I x) with b | b; /-> b : I z ≤ I x  ⊢ 0 ≤ cc t + (Pot (co t)) (vec y x z) -/ exact A _ _ _ a b
    --> b : I x ≤ I z  ⊢ 0 ≤ cc t + (Pot (co t)) (vec y x z)
    rw [S.s2]; /-> ⊢ 0 ≤ cc t + (Pot (co t)) (vec y z x) -/ exact A _ _ _ p b
  rw [show x = vec (x 0) (x 1) (x 2) from vext (by simp)]
  --> ⊢ 0 ≤ cc t + (Pot (co t)) (vec (x.ofLp 0) (x.ofLp 1) (x.ofLp 2))
  rcases le_total (I (x 2)) (I (x 1)) with a | a; /-> a : I (x.ofLp 2) ≤ I (x.ofLp 1) -/ exact A _ _ _ a
  --> a : I (x.ofLp 1) ≤ I (x.ofLp 2)
  rw [S.s2]; /-> ⊢ 0 ≤ cc t + (Pot (co t)) (vec (x.ofLp 0) (x.ofLp 2) (x.ofLp 1)) -/ exact A _ _ _ a
lemma Pot_cut (H : Facts) {t} (h : t < 2) {n} (p : Jn t ≤ n) (q : n ≤ nM) : Pot (cd t) = ∑ j ∈ range n, cd t j • mg j := by
  obtain ⟨-,-,-,-,-,-,P,-⟩ := H
  --> P : ∀ j < nM, 0 ≤ cd 1 j ∧ 0 ≤ cd 2 j ∧ ∀ t < 2, j < Jn t ∨ cd t j = 0
  refine (sum_subset (range_mono q) fun j a b => ?_).symm
  --> j : ℕ;  a : j ∈ range nM;  b : j ∉ range n  ⊢ cd t j • mg j = 0
  rw [mem_range] at a b; /-> a : j < nM;  b : ¬j < n -/ rw [((P j a).2.2 t h).resolve_left (by omega), zero_smul]
lemma Pot_J (H : Facts) {t} (h : t < 2) : Pot (cd t) = ∑ j ∈ range (Jn t), cd t j • mg j := by
  have ⟨_,_,_,_,_,⟨a,_,b,c⟩,_⟩ := H
  --> left✝⁵ : 0 < eP ∧ 0 < sg2 ∧ 0 < theta ∧ 0 < alpha ∧ 0 ≤ rhoP ∧ 0 ≤ rhoQ ∧ theta ≤ kP - alpha ^ 2 / (8 * eP) ∧ (∀ k < nW + nE, 0 ≤ ec k) ∧ 8 * ∑ k ∈ range nE, ec (nW + k) / (2.7 * es (nW + k)) ≤ tau
  --> left✝⁴ : res 0 < rhoP ∧ √res3 ≤ rhoQ ∧ ∀ j < nP, psd nQ fun a b => pz j a b
  --> left✝³ : ∀ t < 5, ∀ l < 5, psd (nr l) fun a b => PM t l a b
  --> left✝² : ∑ k ∈ range nW, ec k ≤ alpha / rl 0 ∧ ∑ k ∈ range nW, ec k / (2.7 * es k) ≤ alpha * rl nl1 ∧ ∀ i < nl1, ∑ k ∈ range nW, ec k * rexp (-es k * rl i ^ 2) ≤ alpha / rl (i + 1)
  --> left✝¹ : ∀ c < 8, 1 / ru nl2 ≤ c0 c ∧ ∀ i < nl2, 1 / ru i ≤ c0 c + beta / ru (i + 1) ^ 2 + tg c (ru i ^ 2) (ru i ^ 2) ∧ 1 / ru (i + 1) ≤ c0 c + beta / ru (i + 1) ^ 2 + tg c (ru i ^ 2) (ru (i + 1) ^ 2)
  --> a : nJ ≤ nM;  left✝ : ∀ j < nJ, cid j < 7 ∧ ∀ c < 3, mu j c = cu (cid j) c;  b : Jn 0 ≤ nJ
  --> c : Jn 1 ≤ nJ
  exact Pot_cut H h le_rfl (by interval_cases t <;> omega)
lemma WM_gen (H : Facts) (t) (W : O) (s : Sy W) (h : ∀ p x y z, 0 < p → ⟪W, Ga p (vec x y z)⟫ = ph t p x y z) (i j) (p : i < nl 0) (q : j < nl 0) : ⟪W, pw (lg 0 i) (lg 0 j)⟫ = WM t i j := by
  obtain ⟨-,-,-,-,-,-,-,-,-,P,-⟩ := H
  --> P : ∀ i < nl 0, ∀ j < nl 0, la 0 i + la 0 j = la 0 (ri (rid i j)) + la 0 (rj (rid i j)) ∧ rot i j < 3 ∧ ∀ c < 3, PN i j c = PN (ri (rid i j)) (rj (rid i j)) ((c + rot i j) % 3)
  obtain ⟨a,b,c⟩ := P i p j q
  --> a : la 0 i + la 0 j = la 0 (ri (rid i j)) + la 0 (rj (rid i j));  b : rot i j < 3
  --> c : ∀ c < 3, PN i j c = PN (ri (rid i j)) (rj (rid i j)) ((c + rot i j) % 3)
  have n := add_pos (la_p 0 i) (la_p 0 j)
  --> n : 0 < la 0 i + la 0 j
  have s := s.ph n
  --> s : Sy fun x => ⟪W, Ga (la 0 i + la 0 j) x⟫
  have c (k) (l : k < 3) : |PX 0 i j k| = |PX 0 (ri (rid i j)) (rj (rid i j)) ((k+rot i j)%3)| := by simp only [PX, md, abs_div, a]; congr 1; /-> ⊢ |la 0 i * lx 0 i k + la 0 j * lx 0 j k| = |la 0 (ri (rid i j)) * lx 0 (ri (rid i j)) ((k + rot i j) % 3) + la 0 (rj (rid i j)) * lx 0 (rj (rid i j)) ((k + rot i j) % 3)| -/ exact c k l
  rw [pw_lg, real_inner_smul_right, WM, RP, ← a, ← h _ _ _ _ n, ← s.ab, c 0 (by simp), c 1 (by simp), c 2 (by simp), s.ab]; congr 1
  --> ⊢ ⟪W, Ga (la 0 i + la 0 j) (vec (PX 0 (ri (rid i j)) (rj (rid i j)) ((0 + rot i j) % 3)) (PX 0 (ri (rid i j)) (rj (rid i j)) ((1 + rot i j) % 3)) (PX 0 (ri (rid i j)) (rj (rid i j)) ((2 + rot i j) % 3)))⟫ = ⟪W, Ga (la 0 i + la 0 j) (vec (PX 0 (ri (rid i j)) (rj (rid i j)) 0) (PX 0 (ri (rid i j)) (rj (rid i j)) 1) (PX 0 (ri (rid i j)) (rj (rid i j)) 2))⟫
  generalize rot i j = r at b; interval_cases r
  --> r : ℕ;  b : 0 < 3
  --> ⊢ ⟪W, Ga (la 0 i + la 0 j) (vec (PX 0 (ri (rid i j)) (rj (rid i j)) ((0 + 0) % 3)) (PX 0 (ri (rid i j)) (rj (rid i j)) ((1 + 0) % 3)) (PX 0 (ri (rid i j)) (rj (rid i j)) ((2 + 0) % 3)))⟫ = …
  exacts [rfl, (s.s2 ..).trans (s.s1 ..), (s.s1 ..).trans (s.s2 ..)]
lemma WM_eq (H : Facts) {t} (h : t < 2) : ∀ i j, i < nl 0 → j < nl 0 → ⟪Pot (cd t), pw (lg 0 i) (lg 0 j)⟫ = WM t i j :=
  WM_gen H t _ (cd_sy H h) fun p x y z k => by simp only [Pot_J H h, ph, if_pos h, sum_inner, real_inner_smul_left, mg, ipV (ma_p _) k, dm]
lemma WM_2 (H : Facts) : ∀ i j, i < nl 0 → j < nl 0 → ⟪pw (Pot (cd 0)) (Pot (cd 0)), pw (lg 0 i) (lg 0 j)⟫ = WM 2 i j :=
  WM_gen H 2 _ (fun g h x => by simp only [pw_ap, cd_sy H two_pos g h]) fun p x y z k => by
    --> ⊢ ⟪(pw (Pot (cd 0))) (Pot (cd 0)), Ga p (vec x y z)⟫ = ph 2 p x y z
    simp only [Pot_J H two_pos, LinearMap.map_sum₂, LinearMap.map_smul₂]; simp only [map_sum, map_smul, sum_inner, real_inner_smul_left, mul_sum]
    --> ⊢ ∑ x_1 ∈ range (Jn 0), ∑ i ∈ range (Jn 0), cd 0 x_1 * (cd 0 i * ⟪(pw (mg x_1)) (mg i), Ga p (vec x y z)⟫) = ph 2 p x y z
    rw [tri _ _ fun i j => by rw [pw_comm]; ring, ph, if_neg (lt_irrefl _)]; sc; sc
    --> x✝³ : ℕ;  x✝² : x✝³ ∈ range (Jn 0);  x✝¹ : ℕ;  x✝ : x✝¹ ∈ range (x✝³ + 1)
    --> ⊢ wt x✝³ x✝¹ * (cd 0 x✝³ * (cd 0 x✝¹ * ⟪(pw (mg x✝³)) (mg x✝¹), Ga p (vec x y z)⟫)) = wt x✝³ x✝¹ * (WC x✝³ x✝¹ * gs (ma x✝³ + ma x✝¹) p (d2 (WX x✝³ x✝¹ 0 - x) (WX x✝³ x✝¹ 1 - y) (WX x✝³ x✝¹ 2 - z)))
    simp only [mg, pwV (ma_p _) (ma_p _), real_inner_smul_left, ipV (add_pos (ma_p _) (ma_p _)) k, WC, WX, dm, mul_assoc]
lemma ip_pw (w f g : O) : ⟪pw w f, g⟫ = ⟪w, pw f g⟫ := ip_c fun _ => mul_assoc ..
def Ho : O →ₗ[ℝ] O := (-ms) • La - pw (Pot (cd 0))
lemma Ho_ip (f g) : ⟪Ho f, g⟫ = ms*TT f g - ⟪Pot (cd 0), pw f g⟫ := by simp [Ho, inner_sub_left, real_inner_smul_left, La_ip, ip_pw]
lemma HM_eq (H : Facts) {i j} (p : i < nl 0) (q : j < nl 0) : ⟪Ho (lg 0 i), lg 0 j⟫ = HM i j := by rw [Ho_ip, WM_eq H two_pos _ _ p q, HM, ← LG_eq, La_ip]; /-> ⊢ ms * TT (lg 0 i) (lg 0 j) - WM 0 i j = -ms * -TT (lg 0 i) (lg 0 j) - WM 0 i j -/ ring
lemma Ho_s (f g) : ⟪f, Ho g⟫ = ⟪Ho f, g⟫ := by rw [real_inner_comm, Ho_ip, Ho_ip, TT_c, pw_comm]
lemma H2_eq (H : Facts) {i j} (p : i < nl 0) (q : j < nl 0) : ⟪Ho (lg 0 i), Ho (lg 0 j)⟫ = H2 i j := by
  have a (i j) : ⟪La (lg 0 i), pw (Pot (cd 0)) (lg 0 j)⟫ = LW i j := by
    simp only [Pot_J H two_pos, LinearMap.map_sum₂, LinearMap.map_smul₂, inner_sum, mg, lg, pwV (ma_p _) (la_p ..), real_inner_smul_right, lgV (la_p ..) (add_pos (ma_p _) (la_p ..)), LW, QC, QX, dm, mul_assoc]
  have b : ⟪pw (Pot (cd 0)) (lg 0 i), pw (Pot (cd 0)) (lg 0 j)⟫ = WM 2 i j := (ip_c fun x => by simp only [pw_ap]; ring).trans (WM_2 H i j p q)
  have c : ⟪La (lg 0 i), La (lg 0 j)⟫ = gq _ _ (dl 0 i j) := llV (la_p ..) (la_p ..) ..
  --> c : ⟪La (lg 0 i), La (lg 0 j)⟫ = gq (la 0 i) (la 0 j) (dl 0 i j)
  simp only [Ho, LinearMap.sub_apply, LinearMap.smul_apply, inner_sub_left, inner_sub_right, real_inner_smul_left, real_inner_smul_right, a, b, c, H2]; rw [real_inner_comm, a]; /-> ⊢ -ms * (-ms * gq (la 0 i) (la 0 j) (dl 0 i j)) - -ms * LW j i - (-ms * LW i j - WM 2 i j) = ms * ms * gq (la 0 i) (la 0 j) (dl 0 i j) + ms * (LW i j + LW j i) + WM 2 i j -/ ring
def vf (r : ℕ) : O := ∑ a ∈ range (nl 0), V r a • lg 0 a
lemma vg_eq (r s) : ⟪vf r, vf s⟫ = vg r s := by rw [vf, vf, isum]; /-> ⊢ ∑ i ∈ range (nl 0), V r i * ∑ j ∈ range (nl 0), V s j * ⟪lg 0 i, lg 0 j⟫ = vg r s -/ simp only [SM_eq, vg, SV]
def fr (t : ℕ) : O →ₗ[ℝ] O := ∑ i ∈ range (cn t), (innerₗ O (vf (ofs t+i))).smulRight (vf (ofs t+i))
def nq2 (t : ℕ) (f : O) := ∑ i ∈ range (cn t), ⟪vf (ofs t+i), f⟫^2
def So : O →ₗ[ℝ] O := Ho + (kp • .id + fr 1 - fr 0)
lemma So_ip (f g) : ⟪So f, g⟫ = ms*TT f g - ⟪Pot (cd 0), pw f g⟫ + (kp*⟪f,g⟫ + ∑ i ∈ range (cn 1), ⟪vf (ofs 1+i), f⟫*⟪vf (ofs 1+i), g⟫ - ∑ i ∈ range (cn 0), ⟪vf (ofs 0+i), f⟫*⟪vf (ofs 0+i), g⟫) := by
  simp [So, fr, inner_add_left, inner_sub_left, Ho_ip, sum_inner, real_inner_smul_left]
lemma psd_le {n M} (h : psd n M) (x : ℕ → ℝ) (B : ℕ → ℕ → ℝ) (e : ∀ i j, M i j = (if i = j then 1 else 0) - B i j) : ∑ i ∈ range n, x i * ∑ j ∈ range n, x j * B i j ≤ ∑ i ∈ range n, x i^2 := by
  rw [← sub_nonneg, ← sum_sub_distrib]; refine (h x).trans (le_of_eq (sum_congr rfl fun i k => ?_))
  --> i : ℕ;  k : i ∈ range n
  --> ⊢ ∑ j ∈ range n, x i * M i j * x j = x i ^ 2 - x i * ∑ j ∈ range n, x j * B i j
  simp only [e, mul_sub, sub_mul, sum_sub_distrib, mul_sum]; congr 1; simp [mem_range.1 k, sq]; sc; /-> x✝ : x✝¹ ∈ range n  ⊢ x i * B i x✝¹ * x x✝¹ = x i * (x x✝¹ * B i x✝¹) -/ ring
lemma wpos {c : ℝ} {W : O} (h : ∀ x, 0 ≤ c + W x) (f : O) : 0 ≤ c*⟪f,f⟫ + ⟪W, pw f f⟫ := by
  have := II_le (f := 0) (g := c • pw f f + pw W (pw f f)) fun x => by simp; /-> x : E  ⊢ 0 ≤ c * (f x * f x) + W x * (f x * f x) -/ linarith [mul_nonneg (h x) (mul_self_nonneg (f x))]
  --> this : II 0 ≤ II (c • (pw f) f + (pw W) ((pw f) f))
  simpa only [map_zero, map_add, map_smul, smul_eq_mul, ← ipI] using this
def Fj (j : ℕ) : O := if j < nM then fs j • mg j else vf (ofs 0+(j-nM))
lemma pull (s : Finset ℕ) (x : ℕ → ℝ) (c : ℝ) (f : ℕ → ℝ) : ∑ i ∈ s, x i*(c*f i) = c*∑ i ∈ s, x i*f i := by rw [mul_sum]; sc; /-> x✝¹ : ℕ;  x✝ : x✝¹ ∈ s  ⊢ x x✝¹ * (c * f x✝¹) = c * (x x✝¹ * f x✝¹) -/ ring
lemma birman (H : Facts) (f) : ∑ j ∈ range (nM+cn 0), ⟪Fj j, f⟫^2 ≤ (ms-thc)*TT f f + nq2 1 f := by
  obtain ⟨-,-,-,-,-,-,-,-,-,-,⟨-,m,-⟩,P,-⟩ := H
  --> m : thc < ms
  --> P : psd (nM + cn 0) fun j k => (if j = k then 1 else 0) - DD j k / c4 - ∑ l ∈ range (cn 1), tm j l * DE k l
  have cv (r a) : CC (lg 0 a) (vf r) = CV r a := by simp only [vf, map_sum, map_smul, lg, ccV (la_p ..) (la_p ..), CV, CM, dl, smul_eq_mul]
  have df (j a) : CC (Fj j) (lg 0 a) = DF j a := by
    unfold Fj DF; split_ifs; simp only [LinearMap.map_smul₂, mg, lg, ccV (ma_p _) (la_p ..), dm, smul_eq_mul]; /-> h✝ : ¬j < nM  ⊢ (CC (vf (ofs 0 + (j - nM)))) (lg 0 a) = CV (ofs 0 + (j - nM)) a -/ rw [CC_c, cv]
  have dv (j r) : CC (Fj j) (vf r) = DV j r := by simp only [vf, map_sum, map_smul, df, DV, smul_eq_mul]
  have dd (j k) : CC (Fj j) (Fj k) = DD j k := by
    unfold DD; split_ifs with a b
    --> a : k < nM;  b : j < nM
    --> ⊢ (CC (Fj j)) (Fj k) = fs j * fs k * gC (ma j) (ma k) (dm j (mx k 0) (mx k 1) (mx k 2))
    · simp only [Fj, if_pos a, if_pos b, map_smul, LinearMap.smul_apply, mg, ccV (ma_p _) (ma_p _), dm, smul_eq_mul]; /-> ⊢ fs k * (fs j * gC (ma j) (ma k) (d2 (mx j 0 - mx k 0) (mx j 1 - mx k 1) (mx j 2 - mx k 2))) = fs j * fs k * gC (ma j) (ma k) (d2 (mx j 0 - mx k 0) (mx j 1 - mx k 1) (mx j 2 - mx k 2)) -/ ring
    --> a : k < nM;  b : ¬j < nM  ⊢ (CC (Fj j)) (Fj k) = DV k (ofs 0 + (j - nM))
    · rw [CC_c, ← dv, Fj.eq_1 j, if_neg b]
    --> a : ¬k < nM  ⊢ (CC (Fj j)) (Fj k) = DV j (ofs 0 + (k - nM))
    · rw [← dv, Fj.eq_1 k, if_neg a]
  have dp (k l) : CC (vf (ofs 1+k)) (vf (ofs 1+l)) = DP k l := by rw [vf]; /-> ⊢ (CC (∑ a ∈ range (nl 0), V (ofs 1 + k) a • lg 0 a)) (vf (ofs 1 + l)) = DP k l -/ simp only [LinearMap.map_sum₂, LinearMap.map_smul₂, cv, DP, smul_eq_mul]
  obtain ⟨p,hp⟩ : ∃ p : ℕ → O, ∀ j, p j = ∑ l ∈ range (cn 1), tm j l • vf (ofs 1+l) := ⟨_, fun _ => rfl⟩
  obtain ⟨x,hx⟩ : ∃ x : ℕ → ℝ, ∀ j, ⟪Fj j,f⟫ = x j := ⟨_, fun _ => rfl⟩
  have A := psd_le P x (fun j k => c4⁻¹*(CC (Fj j) (Fj k) + CC (p j) (p k) + (-2)*CC (p j) (Fj k)) + ∑ l ∈ range (cn 1), tm j l*tm k l) fun j k => by
    --> j k : ℕ
    --> ⊢ (if j = k then 1 else 0) - DD j k / c4 - ∑ l ∈ range (cn 1), tm j l * DE k l = (if j = k then 1 else 0) - (c4⁻¹ * ((CC (Fj j)) (Fj k) + (CC (p j)) (p k) + -2 * (CC (p j)) (Fj k)) + ∑ l ∈ range (cn 1), tm j l * tm k l)
    have : ∑ l ∈ range (cn 1), tm j l*DE k l = c4⁻¹*(CC (p j) (p k) + (-2)*CC (p j) (Fj k)) + ∑ l ∈ range (cn 1), tm j l*tm k l := by
      rw [CC_c _ (Fj k), hp, hp, bsum, map_sum, mul_sum, ← sum_add_distrib, mul_sum, ← sum_add_distrib]; sc; simp only [dp, map_smul, dv, DE, smul_eq_mul]; /-> x✝ : x✝¹ ∈ range (cn 1)  ⊢ tm j x✝¹ * (tm k x✝¹ + (∑ l ∈ range (cn 1), tm k l * DP x✝¹ l - 2 * DV k (ofs 1 + x✝¹)) / c4) = c4⁻¹ * (tm j x✝¹ * ∑ l ∈ range (cn 1), tm k l * DP x✝¹ l + -2 * (tm j x✝¹ * DV k (ofs 1 + x✝¹))) + tm j x✝¹ * tm k x✝¹ -/ ring
    rw [this, dd]; /-> ⊢ … - (c4⁻¹ * ((CC (p j)) (p k) + -2 * (CC (p j)) (Fj k)) + ∑ l ∈ range (cn 1), tm j l * tm k l) = (if j = k then 1 else 0) - (c4⁻¹ * (DD j k + (CC (p j)) (p k) + -2 * (CC (p j)) (Fj k)) + ∑ l ∈ range (cn 1), tm j l * tm k l) -/ ring
  --> A : ∑ i ∈ range (nM + cn 0), x i * ∑ j ∈ range (nM + cn 0), x j * (c4⁻¹ * ((CC (Fj i)) (Fj j) + (CC (p i)) (p j) + -2 * (CC (p i)) (Fj j)) + ∑ l ∈ range (cn 1), tm i l * tm j l) ≤ ∑ i ∈ range (nM + cn 0), x i ^ 2
  simp only [mul_add, sum_add_distrib, pull _ _ c4⁻¹, pull _ _ (-2), ← bsum] at A
  --> A : c4⁻¹ * (CC (∑ i ∈ range (nM + cn 0), x i • Fj i)) (∑ i ∈ range (nM + cn 0), x i • Fj i) + c4⁻¹ * (CC (∑ i ∈ range (nM + cn 0), x i • p i)) (∑ i ∈ range (nM + cn 0), x i • p i) + c4⁻¹ * (-2 * (CC (∑ i ∈ range (nM + cn 0), x i • p i)) (∑ i ∈ range (nM + cn 0), x i • Fj i)) + ∑ x_1 ∈ range (nM + cn 0), x x_1 * ∑ x_2 ∈ range (nM + cn 0), x x_2 * ∑ l ∈ range (cn 1), tm x_1 l * tm x_2 l ≤ ∑ i ∈ range (nM + cn 0), x i ^ 2
  generalize range (nM+cn 0) = s at *
  --> s : Finset ℕ
  --> A : c4⁻¹ * (CC (∑ i ∈ s, x i • Fj i)) (∑ i ∈ s, x i • Fj i) + c4⁻¹ * (CC (∑ i ∈ s, x i • p i)) (∑ i ∈ s, x i • p i) + c4⁻¹ * (-2 * (CC (∑ i ∈ s, x i • p i)) (∑ i ∈ s, x i • Fj i)) + ∑ x_1 ∈ s, x x_1 * ∑ x_2 ∈ s, … ≤ ∑ i ∈ s, x i ^ 2
  --> ⊢ ∑ j ∈ s, ⟪Fj j, f⟫ ^ 2 ≤ (ms - thc) * TT f f + nq2 1 f
  have B := dual (∑ j ∈ s, x j • Fj j - ∑ j ∈ s, x j • p j) f (sub_pos.2 m)
  --> B : 2 * ⟪∑ j ∈ s, x j • Fj j - ∑ j ∈ s, x j • p j, f⟫ ≤ (CC (∑ j ∈ s, x j • Fj j - ∑ j ∈ s, x j • p j)) (∑ j ∈ s, x j • Fj j - ∑ j ∈ s, x j • p j) / (4 * π * (ms - thc)) + (ms - thc) * TT f f
  have a : ⟪∑ j ∈ s, x j • Fj j, f⟫ = ∑ j ∈ s, x j^2 := by simp only [sum_inner, real_inner_smul_left, hx, sq]
  have b : ⟪∑ j ∈ s, x j • p j, f⟫ = ∑ l ∈ range (cn 1), (∑ j ∈ s, x j*tm j l)*⟪vf (ofs 1+l), f⟫ := by
    simp only [sum_inner, real_inner_smul_left, hp, mul_sum, sum_mul, mul_assoc]; /-> ⊢ ∑ x_1 ∈ s, ∑ i ∈ range (cn 1), x x_1 * (tm x_1 i * ⟪vf (ofs 1 + i), f⟫) = ∑ x_1 ∈ range (cn 1), ∑ x_2 ∈ s, x x_2 * (tm x_2 x_1 * ⟪vf (ofs 1 + x_1), f⟫) -/ exact sum_comm
  have c : ∑ j ∈ s, x j * ∑ k ∈ s, x k * ∑ l ∈ range (cn 1), tm j l*tm k l = ∑ l ∈ range (cn 1), (∑ j ∈ s, x j*tm j l)^2 := by
    simp only [sq, sum_mul_sum]; simp only [mul_sum]; rw [sum_comm_cycle]; sc; sc; sc; /-> x✝⁵ : ℕ;  x✝⁴ : x✝⁵ ∈ range (cn 1);  x✝³ : ℕ;  x✝² : x✝³ ∈ s;  x✝¹ : ℕ;  x✝ : x✝¹ ∈ s  ⊢ x x✝³ * (x x✝¹ * (tm x✝³ x✝⁵ * tm x✝¹ x✝⁵)) = x x✝³ * tm x✝³ x✝⁵ * (x x✝¹ * tm x✝¹ x✝⁵) -/ ring
  have d := sum_le_sum (s := range (cn 1)) fun l _ => two_mul_le_add_sq (∑ j ∈ s, x j*tm j l) ⟪vf (ofs 1+l), f⟫
  --> d : ∑ i ∈ range (cn 1), (2 * ∑ j ∈ s, x j * tm j i) * ⟪vf (ofs 1 + i), f⟫ ≤ ∑ i ∈ range (cn 1), ((∑ j ∈ s, x j * tm j i) ^ 2 + ⟪vf (ofs 1 + i), f⟫ ^ 2)
  simp only [mul_assoc, ← mul_sum, sum_add_distrib, ← b, ← c] at d
  --> d : 2 * ⟪∑ j ∈ s, x j • p j, f⟫ ≤ ∑ j ∈ s, x j * ∑ k ∈ s, x k * ∑ l ∈ range (cn 1), tm j l * tm k l + ∑ x ∈ range (cn 1), ⟪vf (ofs 1 + x), f⟫ ^ 2
  generalize ∑ j ∈ s, x j • Fj j = u at *; generalize ∑ j ∈ s, x j • p j = v at *
  --> u : O;  a : ⟪u, f⟫ = ∑ j ∈ s, x j ^ 2;  v : O
  --> b : ⟪v, f⟫ = ∑ l ∈ range (cn 1), (∑ j ∈ s, x j * tm j l) * ⟪vf (ofs 1 + l), f⟫;  d : 2 * ⟪v, f⟫ ≤ …
  --> A : c4⁻¹ * (CC u) u + c4⁻¹ * (CC v) v + c4⁻¹ * (-2 * (CC v) u) + … ≤ ∑ i ∈ s, x i ^ 2
  --> B : 2 * ⟪u - v, f⟫ ≤ (CC (u - v)) (u - v) / (4 * π * (ms - thc)) + (ms - thc) * TT f f
  rw [inner_sub_left, ← c4, div_eq_mul_inv] at B; simp only [map_sub, LinearMap.sub_apply, CC_c u v] at B
  --> B : 2 * (⟪u, f⟫ - ⟪v, f⟫) ≤ ((CC u) u - (CC v) u - ((CC v) u - (CC v) v)) * c4⁻¹ + (ms - thc) * TT f f
  simp only [hx, nq2]; /-> ⊢ ∑ x_1 ∈ s, x x_1 ^ 2 ≤ (ms - thc) * TT f f + ∑ i ∈ range (cn 1), ⟪vf (ofs 1 + i), f⟫ ^ 2 -/ linarith
lemma stage1 (H : Facts) (f) : sg1*⟪f,f⟫ + 2*⟪Pot (cd 1), pw f f⟫ ≤ ⟪So f, f⟫ := by
  have ⟨_,_,_,_,_,_,P,_⟩ := H
  --> left✝⁵ : 0 < eP ∧ 0 < sg2 ∧ 0 < theta ∧ 0 < alpha ∧ 0 ≤ rhoP ∧ 0 ≤ rhoQ ∧ theta ≤ kP - alpha ^ 2 / (8 * eP) ∧ (∀ k < nW + nE, 0 ≤ ec k) ∧ 8 * ∑ k ∈ range nE, ec (nW + k) / (2.7 * es (nW + k)) ≤ tau
  --> left✝⁴ : res 0 < rhoP ∧ √res3 ≤ rhoQ ∧ ∀ j < nP, psd nQ fun a b => pz j a b
  --> left✝³ : ∀ t < 5, ∀ l < 5, psd (nr l) fun a b => PM t l a b
  --> left✝² : ∑ k ∈ range nW, ec k ≤ alpha / rl 0 ∧ ∑ k ∈ range nW, ec k / (2.7 * es k) ≤ alpha * rl nl1 ∧ ∀ i < nl1, ∑ k ∈ range nW, ec k * rexp (-es k * rl i ^ 2) ≤ alpha / rl (i + 1)
  --> left✝¹ : ∀ c < 8, 1 / ru nl2 ≤ c0 c ∧ ∀ i < nl2, 1 / ru i ≤ c0 c + beta / ru (i + 1) ^ 2 + tg c (ru i ^ 2) (ru i ^ 2) ∧ 1 / ru (i + 1) ≤ c0 c + beta / ru (i + 1) ^ 2 + tg c (ru i ^ 2) (ru (i + 1) ^ 2)
  --> left✝ : nJ ≤ nM ∧ (∀ j < nJ, cid j < 7 ∧ ∀ c < 3, mu j c = cu (cid j) c) ∧ Jn 0 ≤ nJ ∧ Jn 1 ≤ nJ
  --> P : ∀ j < nM, 0 ≤ cd 1 j ∧ 0 ≤ cd 2 j ∧ ∀ t < 2, j < Jn t ∨ cd t j = 0
  have a := wpos (cover H two_pos) f
  --> a : 0 ≤ cc 0 * ⟪f, f⟫ + ⟪Pot (co 0), (pw f) f⟫
  have b := sum_nonneg (s := univ) fun k _ => wpos (cover H one_lt_two) (D (ee k) f)
  --> b : 0 ≤ ∑ i, (cc 1 * ⟪(D (ee i)) f, (D (ee i)) f⟫ + ⟪Pot (co 1), (pw ((D (ee i)) f)) ((D (ee i)) f)⟫)
  rw [sum_add_distrib, ← mul_sum, ← TT, ← inner_sum] at b
  --> b : 0 ≤ cc 1 * TT f f + ⟪Pot (co 1), ∑ i, (pw ((D (ee i)) f)) ((D (ee i)) f)⟫
  have c := birman H f
  --> c : ∑ j ∈ range (nM + cn 0), ⟪Fj j, f⟫ ^ 2 ≤ (ms - thc) * TT f f + nq2 1 f
  have d : ⟪Pot (co 0), pw f f⟫ + ⟪Pot (cd 0), pw f f⟫ + 2*⟪Pot (cd 1), pw f f⟫ + ⟪Pot (co 1), ∑ k, pw (D (ee k) f) (D (ee k) f)⟫ ≤ ∑ j ∈ range nM, ⟪Fj j, f⟫^2 := by
    simp only [Pot, sum_inner, real_inner_smul_left, mul_sum, ← sum_add_distrib]; refine sum_le_sum fun j k => ?_
    --> j : ℕ;  k : j ∈ range nM
    --> ⊢ co 0 j * ⟪mg j, (pw f) f⟫ + cd 0 j * ⟪mg j, (pw f) f⟫ + 2 * (cd 1 j * ⟪mg j, (pw f) f⟫) + co 1 j * ⟪mg j, …⟫ ≤ ⟪Fj j, f⟫ ^ 2
    rw [mem_range] at k
    --> k : j < nM
    have p := ma_p j; have n := (P j k).2.1; have := pp_pos; have := rr_pos p
    --> p : 0 < ma j;  n : 0 ≤ cd 2 j;  this✝ : 0 < pp;  this : 0 < rr (ma j)
    have h := mul_le_mul_of_nonneg_left (poinc p (vec (mx j 0) (mx j 1) (mx j 2)) f) (show 0 ≤ 2*ma j*cd 2 j by positivity)
    --> h : 2 * ma j * cd 2 j * ⟪Ga (ma j) (vec (mx j 0) (mx j 1) (mx j 2)), (pw f) f⟫ ≤ 2 * ma j * cd 2 j * (⟪Ga (ma j) (vec (mx j 0) (mx j 1) (mx j 2)), f⟫ ^ 2 / (pp * rr (ma j)) + ⟪Ga (ma j) (vec (mx j 0) (mx j 1) (mx j 2)), ∑ k, (pw ((D (ee k)) f)) ((D (ee k)) f)⟫ / (2 * ma j))
    rw [← mg, mul_add, show ∀ x, 2*ma j*cd 2 j*(x/(2*ma j)) = cd 2 j*x by intro; field_simp] at h
    --> h : 2 * ma j * cd 2 j * ⟪mg j, (pw f) f⟫ ≤ 2 * ma j * cd 2 j * (⟪mg j, f⟫ ^ 2 / (pp * rr (ma j))) + cd 2 j * ⟪mg j, …⟫
    rw [Fj, if_pos k, real_inner_smul_left, mul_pow, fs, cp_eq, r3_eq, sq_sqrt (by positivity)]; simp only [co, if_true, one_ne_zero, if_false]; /-> ⊢ (2 * ma j * cd 2 j - cd 0 j - 2 * cd 1 j) * ⟪mg j, (pw f) f⟫ + cd 0 j * ⟪mg j, (pw f) f⟫ + 2 * (cd 1 j * ⟪mg j, (pw f) f⟫) + -cd 2 j * … ≤ 2 * ma j * cd 2 j / (pp * rr (ma j)) * ⟪mg j, f⟫ ^ 2 -/ linear_combination h
  rw [sum_range_add] at c; simp only [show ∀ i, Fj (nM+i) = vf (ofs 0+i) by simp [Fj], nq2] at c
  --> c : ∑ x ∈ range nM, ⟪Fj x, f⟫ ^ 2 + ∑ x ∈ range (cn 0), ⟪vf (ofs 0 + x), f⟫ ^ 2 ≤ (ms - thc) * TT f f + ∑ i ∈ range (cn 1), ⟪vf (ofs 1 + i), f⟫ ^ 2
  simp only [cc, if_true, one_ne_zero, if_false] at a b
  --> a : 0 ≤ (kp - sg1) * ⟪f, f⟫ + ⟪Pot (co 0), (pw f) f⟫
  --> b : 0 ≤ thc * TT f f + ⟪Pot (co 1), ∑ i, (pw ((D (ee i)) f)) ((D (ee i)) f)⟫
  simp only [So_ip, ← sq]; /-> ⊢ … ≤ ms * TT f f - ⟪Pot (cd 0), (pw f) f⟫ + (kp * ⟪f, f⟫ + ∑ x ∈ range (cn 1), ⟪vf (ofs 1 + x), f⟫ ^ 2 - ∑ x ∈ range (cn 0), ⟪vf (ofs 0 + x), f⟫ ^ 2) -/ linarith
lemma lehmann (H : Facts) (f) : nq2 2 f + ⟪Pot (cd 1), pw f f⟫ ≤ ⟪So f, f⟫ := by
  have ⟨_,_,_,_,_,_,W,_,_,_,⟨s,_,P⟩,_⟩ := H
  --> left✝⁹ : 0 < eP ∧ 0 < sg2 ∧ 0 < theta ∧ 0 < alpha ∧ 0 ≤ rhoP ∧ 0 ≤ rhoQ ∧ theta ≤ kP - alpha ^ 2 / (8 * eP) ∧ (∀ k < nW + nE, 0 ≤ ec k) ∧ 8 * ∑ k ∈ range nE, ec (nW + k) / (2.7 * es (nW + k)) ≤ tau
  --> left✝⁸ : res 0 < rhoP ∧ √res3 ≤ rhoQ ∧ ∀ j < nP, psd nQ fun a b => pz j a b
  --> left✝⁷ : ∀ t < 5, ∀ l < 5, psd (nr l) fun a b => PM t l a b
  --> left✝⁶ : ∑ k ∈ range nW, ec k ≤ alpha / rl 0 ∧ ∑ k ∈ range nW, ec k / (2.7 * es k) ≤ alpha * rl nl1 ∧ ∀ i < nl1, ∑ k ∈ range nW, ec k * rexp (-es k * rl i ^ 2) ≤ alpha / rl (i + 1)
  --> left✝⁵ : ∀ c < 8, 1 / ru nl2 ≤ c0 c ∧ ∀ i < nl2, 1 / ru i ≤ c0 c + beta / ru (i + 1) ^ 2 + tg c (ru i ^ 2) (ru i ^ 2) ∧ 1 / ru (i + 1) ≤ c0 c + beta / ru (i + 1) ^ 2 + tg c (ru i ^ 2) (ru (i + 1) ^ 2)
  --> left✝⁴ : nJ ≤ nM ∧ (∀ j < nJ, cid j < 7 ∧ ∀ c < 3, mu j c = cu (cid j) c) ∧ Jn 0 ≤ nJ ∧ Jn 1 ≤ nJ
  --> W : ∀ j < nM, 0 ≤ cd 1 j ∧ 0 ≤ cd 2 j ∧ ∀ t < 2, j < Jn t ∨ cd t j = 0
  --> left✝³ : ∀ g < 3, ∀ j < nM, perm g j < nM ∧ perm g (perm g j) = j ∧ ma (perm g j) = ma j ∧ ∀ c < 3, cd c (perm g j) = cd c j ∧ mu (perm g j) c = sy g c (mu j 0) (mu j 1) (mu j 2)
  --> left✝² : xg 0 = 0 ∧ (∀ j < nM, ∀ c < 3, mx j c ≤ xg nX) ∧ ∀ t < 2, ∀ i < nX + 2, ∀ k < min (i + 2) (nX + 2), ∀ l < min (k + 2) (nX + 2), 0 ≤ cc t + ∑ j ∈ range nM, fb t i j * fa t 1 k j * fa t 2 l j
  --> left✝¹ : ∀ i < nl 0, ∀ j < nl 0, la 0 i + la 0 j = la 0 (ri (rid i j)) + la 0 (rj (rid i j)) ∧ rot i j < 3 ∧ ∀ c < 3, PN i j c = PN (ri (rid i j)) (rj (rid i j)) ((c + rot i j) % 3)
  --> s : 0 < sg1;  left✝ : thc < ms
  --> P : psd (cn 2) fun k l => (if k = l then 1 else 0) - FU l (ofs 2 + k) + ∑ a ∈ range (nl 0), V (ofs 5 + k) a * RG l a - 2 * ∑ a ∈ range (nl 0), V (ofs 5 + k) a * VU l a - (∑ a ∈ range (nl 0), (V (ofs 5 + k) a * RH l a + rv k a * RG l a)) / sg1
  --> right✝ : (psd (nM + cn 0) fun j k => (if j = k then 1 else 0) - DD j k / c4 - ∑ l ∈ range (cn 1), tm j l * DE k l) ∧ ((∀ s < 2, ∀ i < 15, 0 < UN s i) ∧ Numerics.upper < -1152.542 ∧ -1156.4653 ≤ Numerics.lower) ∧ True
  obtain ⟨ρ,hρ⟩ : ∃ ρ : ℕ → O, ∀ k, ρ k = So (vf (ofs 5+k)) - vf (ofs 2+k) := ⟨_, fun _ => rfl⟩
  have r (k) : ρ k = ∑ a ∈ range (nl 0), (V (ofs 5+k) a • Ho (lg 0 a) + rv k a • lg 0 a) := by
    have e (t) : fr t (vf (ofs 5+k)) = ∑ a ∈ range (nl 0), (∑ i ∈ range (cn t), FU k (ofs t+i)*V (ofs t+i) a) • lg 0 a := by
      simp only [sum_smul]; rw [sum_comm, fr, LinearMap.sum_apply]; sc; simp only [mul_smul, ← smul_sum, FU, ← vg_eq]; /-> x✝ : x✝¹ ∈ range (cn t)  ⊢ (((innerₗ O) (vf (ofs t + x✝¹))).smulRight (vf (ofs t + x✝¹))) (vf (ofs 5 + k)) = ⟪vf (ofs t + x✝¹), vf (ofs 5 + k)⟫ • ∑ x ∈ range (nl 0), V (ofs t + x✝¹) x • lg 0 x -/ rfl
    simp only [hρ, So, LinearMap.add_apply, LinearMap.sub_apply, LinearMap.smul_apply, LinearMap.id_apply, e]
    --> ⊢ Ho (vf (ofs 5 + k)) + (kp • vf (ofs 5 + k) + ∑ a ∈ range (nl 0), (∑ i ∈ range (cn 1), FU k (ofs 1 + i) * V (ofs 1 + i) a) • lg 0 a - ∑ a ∈ range (nl 0), (∑ i ∈ range (cn 0), FU k (ofs 0 + i) * V (ofs 0 + i) a) • lg 0 a) - vf (ofs 2 + k) = …
    simp only [vf, map_sum, map_smul, smul_sum, rv, add_smul, sub_smul, mul_smul, sum_add_distrib, sum_sub_distrib]; abel
  have rg (k b) (h : b < nl 0) : ⟪lg 0 b, ρ k⟫ = RG k b := by
    rw [r, inner_sum]; /-> ⊢ ∑ i ∈ range (nl 0), ⟪lg 0 b, V (ofs 5 + k) i • Ho (lg 0 i) + rv k i • lg 0 i⟫ = RG k b -/ exact sum_congr rfl fun a l => by simp only [inner_add_right, real_inner_smul_right, Ho_s, HM_eq H h (mem_range.1 l), SM_eq]
  have rh (k b) (h : b < nl 0) : ⟪Ho (lg 0 b), ρ k⟫ = RH k b := by
    rw [r, inner_sum]; /-> ⊢ ∑ i ∈ range (nl 0), ⟪Ho (lg 0 b), V (ofs 5 + k) i • Ho (lg 0 i) + rv k i • lg 0 i⟫ = RH k b -/ exact sum_congr rfl fun a l => by simp only [inner_add_right, real_inner_smul_right, HM_eq H h (mem_range.1 l), H2_eq H h (mem_range.1 l)]
  obtain ⟨x,hx⟩ : ∃ x : ℕ → ℝ, ∀ j, ⟪vf (ofs 2+j),f⟫ = x j := ⟨_, fun _ => rfl⟩
  have A := psd_le P x (fun k l => ⟪vf (ofs 2+k), vf (ofs 5+l)⟫ - ⟪vf (ofs 5+k), ρ l⟫ + 2*⟪pw (Pot (cd 1)) (vf (ofs 5+k)), vf (ofs 5+l)⟫ + sg1⁻¹*⟪ρ k, ρ l⟫) fun k l => by
    --> k l : ℕ
    --> ⊢ (if k = l then 1 else 0) - FU l (ofs 2 + k) + ∑ a ∈ range (nl 0), V (ofs 5 + k) a * RG l a - 2 * ∑ a ∈ range (nl 0), V (ofs 5 + k) a * VU l a - (∑ a ∈ range (nl 0), (V (ofs 5 + k) a * RH l a + rv k a * RG l a)) / sg1 = (if k = l then 1 else 0) - (⟪vf (ofs 2 + k), vf (ofs 5 + l)⟫ - ⟪vf (ofs 5 + k), ρ l⟫ + 2 * ⟪(pw (Pot (cd 1))) (vf (ofs 5 + k)), vf (ofs 5 + l)⟫ + sg1⁻¹ * ⟪ρ k, ρ l⟫)
    have a : ⟪vf (ofs 5+k), ρ l⟫ = ∑ a ∈ range (nl 0), V (ofs 5+k) a*RG l a := by
      rw [vf, sum_inner]; /-> ⊢ ∑ i ∈ range (nl 0), ⟪V (ofs 5 + k) i • lg 0 i, ρ l⟫ = ∑ a ∈ range (nl 0), V (ofs 5 + k) a * RG l a -/ exact sum_congr rfl fun a h => by rw [real_inner_smul_left, rg _ _ (mem_range.1 h)]
    have b : ⟪ρ k, ρ l⟫ = ∑ a ∈ range (nl 0), (V (ofs 5+k) a*RH l a + rv k a*RG l a) := by
      rw [r k, sum_inner]; /-> ⊢ ∑ i ∈ range (nl 0), ⟪V (ofs 5 + k) i • Ho (lg 0 i) + rv k i • lg 0 i, ρ l⟫ = … -/ exact sum_congr rfl fun a h => by simp only [inner_add_left, real_inner_smul_left, rg _ _ (mem_range.1 h), rh _ _ (mem_range.1 h)]
    have c : ⟪pw (Pot (cd 1)) (vf (ofs 5+k)), vf (ofs 5+l)⟫ = ∑ a ∈ range (nl 0), V (ofs 5+k) a*VU l a := by
      simp only [vf, map_sum, map_smul]; rw [isum]
      --> ⊢ ∑ i ∈ range (nl 0), V (ofs 5 + k) i * ∑ j ∈ range (nl 0), V (ofs 5 + l) j * ⟪(pw (Pot (cd 1))) (lg 0 i), lg 0 j⟫ = …
      exact sum_congr rfl fun a h => congrArg _ (sum_congr rfl fun b k => by rw [ip_pw, WM_eq H one_lt_two _ _ (mem_range.1 h) (mem_range.1 k)])
    rw [a, b, c, vg_eq, FU]; /-> ⊢ (if k = l then 1 else 0) - vg (ofs 2 + k) (ofs 5 + l) + … - … - … = (if k = l then 1 else 0) - (vg (ofs 2 + k) (ofs 5 + l) - ∑ a ∈ range (nl 0), V (ofs 5 + k) a * RG l a + 2 * ∑ a ∈ range (nl 0), V (ofs 5 + k) a * VU l a + sg1⁻¹ * ∑ a ∈ range (nl 0), (V (ofs 5 + k) a * RH l a + rv k a * RG l a)) -/ ring
  --> A : ∑ i ∈ range (cn 2), x i * ∑ j ∈ range (cn 2), x j * (⟪vf (ofs 2 + i), vf (ofs 5 + j)⟫ - ⟪vf (ofs 5 + i), ρ j⟫ + 2 * ⟪(pw (Pot (cd 1))) (vf (ofs 5 + i)), vf (ofs 5 + j)⟫ + sg1⁻¹ * ⟪ρ i, ρ j⟫) ≤ ∑ i ∈ range (cn 2), x i ^ 2
  simp only [mul_add, mul_sub, sum_add_distrib, sum_sub_distrib, mul_left_comm _ sg1⁻¹, mul_left_comm _ (2:ℝ), ← mul_sum, ← isum] at A
  --> A : ⟪∑ i ∈ range (cn 2), x i • vf (ofs 2 + i), ∑ j ∈ range (cn 2), x j • vf (ofs 5 + j)⟫ - ⟪∑ j ∈ range (cn 2), x j • vf (ofs 5 + j), ∑ j ∈ range (cn 2), x j • ρ j⟫ + 2 * ⟪∑ i ∈ range (cn 2), x i • (pw (Pot (cd 1))) (vf (ofs 5 + i)), ∑ j ∈ range (cn 2), x j • vf (ofs 5 + j)⟫ + sg1⁻¹ * ⟪∑ j ∈ range (cn 2), x j • ρ j, ∑ j ∈ range (cn 2), x j • ρ j⟫ ≤ ∑ i ∈ range (cn 2), x i ^ 2
  simp only [← map_smul, ← map_sum, ip_pw] at A
  --> A : … + 2 * ⟪Pot (cd 1), (pw (∑ x_1 ∈ range (cn 2), x x_1 • vf (ofs 5 + x_1))) (∑ j ∈ range (cn 2), x j • vf (ofs 5 + j))⟫ + … ≤ ∑ i ∈ range (cn 2), x i ^ 2
  have a : ⟪∑ j ∈ range (cn 2), x j • vf (ofs 2+j), f⟫ = ∑ j ∈ range (cn 2), x j^2 := by simp only [sum_inner, real_inner_smul_left, hx, sq]
  have b : So (∑ j ∈ range (cn 2), x j • vf (ofs 5+j)) = ∑ j ∈ range (cn 2), x j • ρ j + ∑ j ∈ range (cn 2), x j • vf (ofs 2+j) := by simp [hρ, smul_sub]
  generalize ∑ j ∈ range (cn 2), x j • vf (ofs 5+j) = u at *; generalize ∑ j ∈ range (cn 2), x j • vf (ofs 2+j) = q at *; generalize ∑ j ∈ range (cn 2), x j • ρ j = p at *
  --> u q : O;  a : ⟪q, f⟫ = ∑ j ∈ range (cn 2), x j ^ 2;  p : O
  --> A : ⟪q, u⟫ - ⟪u, p⟫ + 2 * ⟪Pot (cd 1), (pw u) u⟫ + sg1⁻¹ * ⟪p, p⟫ ≤ ∑ i ∈ range (cn 2), x i ^ 2
  --> b : So u = p + q
  have c := stage1 H (f-u)
  --> c : sg1 * ⟪f - u, f - u⟫ + 2 * ⟪Pot (cd 1), (pw (f - u)) (f - u)⟫ ≤ ⟪So (f - u), f - u⟫
  have d := wpos (c := 0) (W := Pot (cd 1)) (fun x => by
    --> hx : ∀ (j : ℕ), ⟪vf (ofs 2 + j), f⟫ = x✝ j;  a : ⟪q, f⟫ = ∑ j ∈ range (cn 2), x✝ j ^ 2
    --> A : ⟪q, u⟫ - ⟪u, p⟫ + 2 * ⟪Pot (cd 1), (pw u) u⟫ + sg1⁻¹ * ⟪p, p⟫ ≤ ∑ i ∈ range (cn 2), x✝ i ^ 2
    --> x : E  ⊢ 0 ≤ 0 + (Pot (cd 1)) x
    simp only [zero_add, Pot, sum_ap, smul_ap, mg, Ga_ap (ma_p _)]; exact sum_nonneg fun j k => mul_nonneg (W j (mem_range.1 k)).1 (ga_pos ..).le) (f-u-u)
  --> d : 0 ≤ 0 * ⟪f - u - u, f - u - u⟫ + ⟪Pot (cd 1), (pw (f - u - u)) (f - u - u)⟫
  have e (r : O) : 0 ≤ sg1*⟪r,r⟫+2*⟪p,r⟫+sg1⁻¹*⟪p,p⟫ := by
    refine (div_nonneg (real_inner_self_nonneg (x := sg1 • r+p)) s.le).trans (le_of_eq ?_)
    --> ⊢ ⟪sg1 • r + p, sg1 • r + p⟫ / sg1 = sg1 * ⟪r, r⟫ + 2 * ⟪p, r⟫ + sg1⁻¹ * ⟪p, p⟫
    simp only [real_inner_add_add_self, real_inner_smul_left, real_inner_smul_right, real_inner_comm p r]; /-> ⊢ (sg1 * (sg1 * ⟪r, r⟫) + 2 * (sg1 * ⟪p, r⟫) + ⟪p, p⟫) / sg1 = sg1 * ⟪r, r⟫ + 2 * ⟪p, r⟫ + sg1⁻¹ * ⟪p, p⟫ -/ field_simp
  have e := e (f-u)
  --> e : 0 ≤ sg1 * ⟪f - u, f - u⟫ + 2 * ⟪p, f - u⟫ + sg1⁻¹ * ⟪p, p⟫
  have g : ⟪So f,u⟫ = ⟪So u,f⟫ := by simp only [So_ip, TT_c f, pw_comm f, real_inner_comm u f, mul_comm]
  simp only [map_sub, LinearMap.sub_apply, inner_sub_left, inner_sub_right, g, b, inner_add_left] at c d e
  --> c : sg1 * (⟪f, f⟫ - ⟪u, f⟫ - (⟪f, u⟫ - ⟪u, u⟫)) + 2 * (⟪Pot (cd 1), (pw f) f⟫ - ⟪Pot (cd 1), (pw u) f⟫ - (⟪Pot (cd 1), (pw f) u⟫ - ⟪Pot (cd 1), (pw u) u⟫)) ≤ ⟪So f, f⟫ - (⟪p, f⟫ + ⟪q, f⟫) - (⟪p, f⟫ + ⟪q, f⟫ - (⟪p, u⟫ + ⟪q, u⟫))
  --> d : 0 ≤ 0 * (⟪f, f⟫ - ⟪u, f⟫ - ⟪u, f⟫ - (⟪f, u⟫ - ⟪u, u⟫ - ⟪u, u⟫) - (⟪f, u⟫ - ⟪u, u⟫ - ⟪u, u⟫)) + (⟪Pot (cd 1), (pw f) f⟫ - ⟪Pot (cd 1), (pw u) f⟫ - ⟪Pot (cd 1), (pw u) f⟫ - (⟪Pot (cd 1), (pw f) u⟫ - ⟪Pot (cd 1), (pw u) u⟫ - ⟪Pot (cd 1), (pw u) u⟫) - (⟪Pot (cd 1), (pw f) u⟫ - ⟪Pot (cd 1), (pw u) u⟫ - ⟪Pot (cd 1), (pw u) u⟫))
  --> e : 0 ≤ sg1 * (⟪f, f⟫ - ⟪u, f⟫ - (⟪f, u⟫ - ⟪u, u⟫)) + 2 * (⟪p, f⟫ - ⟪p, u⟫) + sg1⁻¹ * ⟪p, p⟫
  simp only [nq2, hx]; /-> ⊢ ∑ x_1 ∈ range (cn 2), x x_1 ^ 2 + ⟪Pot (cd 1), (pw f) f⟫ ≤ ⟪So f, f⟫ -/ linarith [real_inner_comm p u]
lemma hh_eq {l m} (h : l < 5) (k : m < 2*l+1) (x y z) : hh l m (vec x y z) = hv l m x y z/√(hn l m) := by
  have : (nq l m : ℝ) = hn l m := by interval_cases l <;> interval_cases m <;> norm_num [nq, hn]
  rw [hh, this]; congr 1
  --> ⊢ pe (hp l m) (vec x y z) = hv l m x y z
  interval_cases l <;> interval_cases m <;> simp [hp, hq, cst, pe, pv, hv] <;> ring
lemma Hf_eq {l m a} (h : l < 5) (k : m < 2*l+1) (p : a < nr l) (r) : ⟪fi l m a, vf r⟫ = Hf r l m a := by
  rw [Hf, if_pos ⟨k,p⟩, vf, inner_sum]; sc; rw [real_inner_smul_right, ip]
  --> x✝ : x✝¹ ∈ range (nl 0)  ⊢ V r x✝¹ * ∫ (x : E), (fi l m a) x * (lg 0 x✝¹) x = V r x✝¹ * HO l m a x✝¹
  simp only [fi, lg, Ph_ap (ex_p ..), Ga_ap (la_p ..), mul_assoc]
  --> ⊢ V r x✝¹ * ∫ (x : E), hh l m x * (ga (ex l a) 0 x * ga (la 0 x✝¹) (vec (lx 0 x✝¹ 0) (lx 0 x✝¹ 1) (lx 0 x✝¹ 2)) x) = V r x✝¹ * HO l m a x✝¹
  rw [hh_mean h k (add_pos (ex_p ..) (la_p ..)), hh_eq h k, ga, sub_zero, nsq]; /-> ⊢ V r x✝¹ * (hv l m (lx 0 x✝¹ 0) (lx 0 x✝¹ 1) (lx 0 x✝¹ 2) / √(hn l m) * (pp * rr (ex l a + la 0 x✝¹) * (la 0 x✝¹ / (ex l a + la 0 x✝¹)) ^ l) * rexp (-(ex l a * la 0 x✝¹ / (ex l a + la 0 x✝¹)) * (….ofLp 0 ^ 2 + (vec (lx 0 x✝¹ 0) (lx 0 x✝¹ 1) (lx 0 x✝¹ 2)).ofLp 1 ^ 2 + (vec (lx 0 x✝¹ 0) (lx 0 x✝¹ 1) (lx 0 x✝¹ 2)).ofLp 2 ^ 2))) = V r x✝¹ * HO l m a x✝¹ -/ simp only [HO, cf, gk, d2, sq, vec0, vec1, vec2, cp_eq, r3_eq]
def KL : K := ∑ t ∈ range 5, sn t • ∑ i ∈ range (cn t), tn (vf (ofs t+i)) (vf (ofs t+i))
lemma KL_ip (f) : ⟪KL, tn f f⟫ = ∑ t ∈ range 5, sn t * nq2 t f := by simp only [KL, sum_inner, real_inner_smul_left, ip_tn, nq2, sq]
lemma res4_eq : ‖KL - FK (KK 3)‖ = √res4 := by
  rw [nsub, FF_eq, res4]; congr 3
  --> ⊢ ⟪KL, KL⟫ = ∑ t ∈ range 5, sn t * ∑ i ∈ range (cn t), ∑ u ∈ range 5, sn u * ∑ j ∈ range (cn u), vg (ofs t + i) (ofs u + j) ^ 2
  · nth_rw 2 [KL]; simp only [inner_sum, real_inner_smul_right, KL_ip, nq2, ← vg_eq]; sc; congr 1; sc; sc; congr 1; sc; /-> x✝⁷ : ℕ;  x✝⁶ : x✝⁷ ∈ range 5;  x✝⁵ : ℕ;  x✝⁴ : x✝⁵ ∈ range (cn x✝⁷);  x✝³ : ℕ;  x✝² : x✝³ ∈ range 5;  x✝¹ : ℕ;  x✝ : x✝¹ ∈ range (cn x✝³)  ⊢ ⟪vf (ofs x✝³ + x✝¹), vf (ofs x✝⁷ + x✝⁵)⟫ ^ 2 = ⟪vf (ofs x✝⁷ + x✝⁵), vf (ofs x✝³ + x✝¹)⟫ ^ 2 -/ rw [real_inner_comm]
  --> ⊢ 2 * ⟪FK (KK 3), KL⟫ = 2 * ∑ t ∈ range 5, sn t * ∑ i ∈ range (cn t), ∑ l ∈ range 5, ∑ m ∈ range (2 * l + 1), ∑ a ∈ range (nr l), ∑ b ∈ range (nr l), KK 3 l a b * (Hf (ofs t + i) l m a * Hf (ofs t + i) l m b)
  congr 1; simp only [KL, inner_sum, real_inner_smul_right]; sc; congr 1; sc; rw [FK, TB_ip]
  --> x✝³ : ℕ;  x✝² : x✝³ ∈ range 5;  x✝¹ : ℕ;  x✝ : x✝¹ ∈ range (cn x✝³)
  --> ⊢ ∑ l ∈ range 5, ∑ m ∈ range (2 * l + 1), ∑ a ∈ range (nr l), ∑ b ∈ range (nr l), KK 3 l a b * ⟪(tn (fi l m a)) (fi l m b), (tn (vf (ofs x✝³ + x✝¹))) (vf (ofs x✝³ + x✝¹))⟫ = ∑ l ∈ range 5, ∑ m ∈ range (2 * l + 1), ∑ a ∈ range (nr l), ∑ b ∈ range (nr l), KK 3 l a b * (Hf (ofs x✝³ + x✝¹) l m a * Hf (ofs x✝³ + x✝¹) l m b)
  refine sum_congr rfl fun l p => sum_congr rfl fun m q => sum_congr rfl fun a r => sum_congr rfl fun b s => ?_
  --> l : ℕ;  p : l ∈ range 5;  m : ℕ;  q : m ∈ range (2 * l + 1);  a : ℕ;  r : a ∈ range (nr l);  b : ℕ
  --> s : b ∈ range (nr l)
  --> ⊢ KK 3 l a b * ⟪(tn (fi l m a)) (fi l m b), (tn (vf (ofs x✝³ + x✝¹))) (vf (ofs x✝³ + x✝¹))⟫ = KK 3 l a b * (Hf (ofs x✝³ + x✝¹) l m a * Hf (ofs x✝³ + x✝¹) l m b)
  rw [mem_range] at p q r s; /-> p : l < 5;  q : m < 2 * l + 1;  r : a < nr l;  s : b < nr l -/ rw [ip_tn, Hf_eq p q r, Hf_eq p q s]
def VH : O := ∑ j ∈ range nJ, vv j • mg j
lemma nucl (H : Facts) (f) : Vn (pw f f) ≤ ⟪VH, pw f f⟫ + ⟪Pot (cd 0), pw f f⟫ + ⟪Pot (cd 1), pw f f⟫ + w0*⟪f,f⟫ + 124*Numerics.beta*TT f f := by
  have ⟨_,_,_,_,_,⟨j0,C,j1,j2⟩,_⟩ := H
  --> left✝⁴ : 0 < eP ∧ 0 < sg2 ∧ 0 < theta ∧ 0 < alpha ∧ 0 ≤ rhoP ∧ 0 ≤ rhoQ ∧ theta ≤ kP - alpha ^ 2 / (8 * eP) ∧ (∀ k < nW + nE, 0 ≤ ec k) ∧ 8 * ∑ k ∈ range nE, ec (nW + k) / (2.7 * es (nW + k)) ≤ tau
  --> left✝³ : res 0 < rhoP ∧ √res3 ≤ rhoQ ∧ ∀ j < nP, psd nQ fun a b => pz j a b
  --> left✝² : ∀ t < 5, ∀ l < 5, psd (nr l) fun a b => PM t l a b
  --> left✝¹ : ∑ k ∈ range nW, ec k ≤ alpha / rl 0 ∧ ∑ k ∈ range nW, ec k / (2.7 * es k) ≤ alpha * rl nl1 ∧ ∀ i < nl1, ∑ k ∈ range nW, ec k * rexp (-es k * rl i ^ 2) ≤ alpha / rl (i + 1)
  --> left✝ : ∀ c < 8, 1 / ru nl2 ≤ c0 c ∧ ∀ i < nl2, 1 / ru i ≤ c0 c + beta / ru (i + 1) ^ 2 + tg c (ru i ^ 2) (ru i ^ 2) ∧ 1 / ru (i + 1) ≤ c0 c + beta / ru (i + 1) ^ 2 + tg c (ru i ^ 2) (ru (i + 1) ^ 2)
  --> j0 : nJ ≤ nM;  C : ∀ j < nJ, cid j < 7 ∧ ∀ c < 3, mu j c = cu (cid j) c;  j1 : Jn 0 ≤ nJ
  --> j2 : Jn 1 ≤ nJ
  let U (c) : O := ∑ j ∈ range nJ, rc c j • mg j
  have A (c) (h : c < 7) : VV (cen c) (pw f f) ≤ ⟪U c, pw f f⟫ + c0 c*⟪f,f⟫ + 4*Numerics.beta*TT f f := by
    have := (R1 (cen c)).gen f (-pw (U c) (pw f f)) (-1) Numerics.beta (c0 c) beta_p.le fun x p => by
      --> x : E;  p : 0 < ‖(R1 (cen c)).p x‖
      --> ⊢ (-(pw (U c)) ((pw f) f)) x ≤ (-1 / ‖(R1 (cen c)).p x‖ + beta / ‖(R1 (cen c)).p x‖ ^ 2 + c0 c) * f x ^ 2
      have := mul_le_mul_of_nonneg_right (radial H (c := c) (by omega) p) (sq_nonneg (f x))
      --> this : 1 / ‖(R1 (cen c)).p x‖ * f x ^ 2 ≤ (c0 c + beta / ‖(R1 (cen c)).p x‖ ^ 2 + ∑ j ∈ range (rn c), rc c j * rexp (-rs c j * ‖(R1 (cen c)).p x‖ ^ 2)) * f x ^ 2
      have e : U c x = ∑ j ∈ range (rn c), rc c j * exp (-rs c j*‖(R1 (cen c)).p x‖^2) := by
        simp only [U, sum_ap, smul_ap, rn, rs, rc, if_pos h]; refine sum_congr rfl fun j k => ?_
        --> j : ℕ;  k : j ∈ range nJ
        --> ⊢ (if cid j = c then |nu j| else 0) * (mg j) x = (if cid j = c then |nu j| else 0) * rexp (-ma j * ‖(R1 (cen c)).p x‖ ^ 2)
        split_ifs with e; swap; /-> e : ¬cid j = c  ⊢ 0 * (mg j) x = 0 * rexp (-ma j * ‖(R1 (cen c)).p x‖ ^ 2) -/ simp
        --> e : cid j = c  ⊢ |nu j| * (mg j) x = |nu j| * rexp (-ma j * ‖(R1 (cen c)).p x‖ ^ 2)
        have := (C j (mem_range.1 k)).2
        --> this : ∀ c < 3, mu j c = cu (cid j) c
        simp only [mg, Ga_ap (ma_p _), mx, this 0 (by simp), this 1 (by simp), this 2 (by simp), e]; /-> ⊢ |nu j| * ga (ma j) (vec (2.992 * cu c 0) (2.992 * cu c 1) (2.992 * cu c 2)) x = … -/ rfl
      simp only [neg_ap, pw_ap, e, neg_div]; /-> ⊢ -((∑ j ∈ range (rn c), rc c j * rexp (-rs c j * ‖(R1 (cen c)).p x‖ ^ 2)) * (f x * f x)) ≤ (-(1 / ‖(R1 (cen c)).p x‖) + beta / ‖(R1 (cen c)).p x‖ ^ 2 + c0 c) * f x ^ 2 -/ linarith
    --> this : II (-(pw (U c)) ((pw f) f)) ≤ -1 * (R1 (cen c)).V f + 4 * beta * (R1 (cen c)).T f + c0 c * ⟪f, f⟫
    rw [map_neg, ← ipI, R1V, R1T] at this; /-> this : -⟪U c, (pw f) f⟫ ≤ -1 * (VV (cen c)) ((pw f) f) + 4 * beta * TT f f + c0 c * ⟪f, f⟫ -/ linarith
  have A := sum_le_sum (s := range 7) fun c h => mul_le_mul_of_nonneg_left (A c (mem_range.1 h)) (show 0 ≤ Zc c by unfold Zc; /-> ⊢ 0 ≤ if c = 0 then 25 else 1 -/ positivity)
  --> A : ∑ i ∈ range 7, Zc i * (VV (cen i)) ((pw f) f) ≤ ∑ i ∈ range 7, Zc i * (⟪U i, (pw f) f⟫ + c0 i * ⟪f, f⟫ + 4 * beta * TT f f)
  have z : ∑ c ∈ range 7, Zc c = 31 := by norm_num [sum_range_succ, Zc]
  simp only [mul_add, sum_add_distrib, ← mul_assoc, ← sum_mul, z, ← Vn_eq] at A
  --> A : Vn ((pw f) f) ≤ ∑ x ∈ range 7, Zc x * ⟪U x, (pw f) f⟫ + (∑ i ∈ range 7, Zc i * c0 i) * ⟪f, f⟫ + 31 * 4 * beta * TT f f
  have B : ∑ c ∈ range 7, Zc c*⟪U c, pw f f⟫ ≤ ⟪VH, pw f f⟫ + ⟪Pot (cd 0), pw f f⟫ + ⟪Pot (cd 1), pw f f⟫ + (∑ j ∈ range nJ, max (Zc (cid j)*|nu j|-vv j-cd 0 j-cd 1 j) 0)*⟪f,f⟫ := by
    simp only [Pot_cut H two_pos j1 j0, Pot_cut H one_lt_two j2 j0, VH, U, sum_inner, real_inner_smul_left, mul_sum, sum_mul, ← sum_add_distrib]
    --> ⊢ ∑ x ∈ range 7, ∑ i ∈ range nJ, Zc x * (rc x i * ⟪mg i, (pw f) f⟫) ≤ ∑ x ∈ range nJ, (vv x * ⟪mg x, (pw f) f⟫ + cd 0 x * ⟪mg x, (pw f) f⟫ + cd 1 x * ⟪mg x, (pw f) f⟫ + max (Zc (cid x) * |nu x| - vv x - cd 0 x - cd 1 x) 0 * ⟪f, f⟫)
    rw [sum_comm]; refine sum_le_sum fun j k => ?_
    --> j : ℕ;  k : j ∈ range nJ
    --> ⊢ ∑ x ∈ range 7, Zc x * (rc x j * ⟪mg j, (pw f) f⟫) ≤ vv j * ⟪mg j, (pw f) f⟫ + cd 0 j * ⟪mg j, (pw f) f⟫ + cd 1 j * ⟪mg j, (pw f) f⟫ + max (Zc (cid j) * |nu j| - vv j - cd 0 j - cd 1 j) 0 * ⟪f, f⟫
    have c := (C j (mem_range.1 k)).1
    --> c : cid j < 7
    rw [sum_eq_single_of_mem _ (mem_range.2 c) fun b p q => by simp [rc, mem_range.1 p, q.symm], rc, if_pos c, if_pos rfl]
    --> ⊢ Zc (cid j) * (|nu j| * ⟪mg j, (pw f) f⟫) ≤ …
    have := wpos (c := max (Zc (cid j)*|nu j|-vv j-cd 0 j-cd 1 j) 0) (W := (-(Zc (cid j)*|nu j|-vv j-cd 0 j-cd 1 j)) • mg j) (fun x => by
      --> x : E  ⊢ 0 ≤ … + (-(Zc (cid j) * |nu j| - vv j - cd 0 j - cd 1 j) • mg j) x
      rw [smul_ap, mg, Ga_ap (ma_p _), neg_mul, ← sub_eq_add_neg, sub_nonneg]
      --> ⊢ … * ga (ma j) (vec (mx j 0) (mx j 1) (mx j 2)) x ≤ max … 0
      exact (mul_le_mul_of_nonneg_right (le_max_left ..) (ga_pos ..).le).trans (mul_le_of_le_one_right (le_max_right ..) (ga_le (ma_p _).le ..))) f
    --> this : 0 ≤ max (Zc (cid j) * |nu j| - vv j - cd 0 j - cd 1 j) 0 * ⟪f, f⟫ + ⟪-(Zc (cid j) * |nu j| - vv j - cd 0 j - cd 1 j) • mg j, (pw f) f⟫
    rw [real_inner_smul_left] at this; /-> this : 0 ≤ … + … * ⟪mg j, (pw f) f⟫ -/ linarith
  rw [w0]; /-> ⊢ Vn ((pw f) f) ≤ … + (∑ c ∈ range 7, Zc c * c0 c + ∑ j ∈ range nJ, max (Zc (cid j) * |nu j| - vv j - cd 0 j - cd 1 j) 0) * ⟪f, f⟫ + 124 * beta * TT f f -/ linarith
lemma one_lb (H : Facts) {φ} (h : Orthonormal ℝ φ) : EX-EY-4*√res4-15*(kp+ka 1+c0 7/2+w0) ≤ one φ + ⟪VH, rho φ⟫ := by
  have A (i) : (ep 1/2+2*Numerics.beta)*TT (φ i) (φ i) ≤ (TT (φ i) (φ i)/2 - Vn (pw (φ i) (φ i))) + ⟪VH, pw (φ i) (φ i)⟫ + ⟪KL, tn (φ i) (φ i)⟫ + nq2 3 (φ i) + (kp+w0) := by
    have a := lehmann H (φ i); have b := nucl H (φ i)
    --> a : nq2 2 (φ i) + ⟪Pot (cd 1), (pw (φ i)) (φ i)⟫ ≤ ⟪So (φ i), φ i⟫
    --> b : Vn ((pw (φ i)) (φ i)) ≤ ⟪VH, (pw (φ i)) (φ i)⟫ + ⟪Pot (cd 0), (pw (φ i)) (φ i)⟫ + ⟪Pot (cd 1), (pw (φ i)) (φ i)⟫ + w0 * ⟪φ i, φ i⟫ + 124 * beta * TT (φ i) (φ i)
    have c : 0 ≤ nq2 4 (φ i) := sum_nonneg fun _ _ => sq_nonneg _
    simp only [So_ip, ← sq, ← nq2.eq_1, ms, orthonormal_iff_ite.1 h, if_true] at a b
    --> a : … ≤ ((1 - ep 1) / 2 - 126 * beta) * TT (φ i) (φ i) - ⟪Pot (cd 0), (pw (φ i)) (φ i)⟫ + (kp * 1 + nq2 1 (φ i) - nq2 0 (φ i))
    --> b : Vn ((pw (φ i)) (φ i)) ≤ … + w0 * 1 + 124 * beta * TT (φ i) (φ i)
    rw [KL_ip]; norm_num [sum_range_succ, sn]; /-> ⊢ … ≤ … + (-nq2 0 (φ i) + nq2 1 (φ i) + -nq2 2 (φ i) + -nq2 3 (φ i) + nq2 4 (φ i)) + nq2 3 (φ i) + (kp + w0) -/ linarith
  have A := sum_le_sum (s := univ) fun i _ => A i
  --> A : ∑ i, … ≤ ∑ i, (… + (kp + w0))
  simp only [sum_add_distrib, ← inner_sum, ← mul_sum, sum_const, card_univ, Fintype.card_fin, nsmul_eq_mul, Nat.cast_ofNat] at A
  --> A : (ep 1 / 2 + 2 * beta) * ∑ i, TT (φ i) (φ i) ≤ ∑ x, (TT (φ x) (φ x) / 2 - Vn ((pw (φ x)) (φ x))) + ⟪VH, ∑ i, (pw (φ i)) (φ i)⟫ + ⟪KL, ∑ i, (tn (φ i)) (φ i)⟫ + ∑ x, nq2 3 (φ x) + (15 * kp + 15 * w0)
  have B : ∑ i, nq2 3 (φ i) ≤ EY := by
    simp only [nq2, EY, ← vg_eq]; rw [sum_comm]; refine sum_le_sum fun j _ => ?_
    --> j : ℕ;  x✝ : j ∈ range (cn 3)  ⊢ ∑ x, ⟪vf (ofs 3 + j), φ x⟫ ^ 2 ≤ ⟪vf (ofs 3 + j), vf (ofs 3 + j)⟫
    simpa [real_inner_comm] using h.sum_inner_products_le (s := univ) (vf (ofs 3+j))
  have C := (real_inner_le_norm (KL - FK (KK 3)) (gam φ)).trans (mul_le_mul_of_nonneg_left (show _ ≤ (4:ℝ) by rw [norm_eq_sqrt_real_inner, gam_n h, sqrt_le_iff]; norm_num) (norm_nonneg _))
  --> C : ⟪KL - FK (KK 3), gam φ⟫ ≤ ‖KL - FK (KK 3)‖ * 4
  rw [res4_eq, inner_sub_left] at C; rw [← gam] at A
  --> A : … ≤ … + ⟪KL, gam φ⟫ + ∑ x, nq2 3 (φ x) + (15 * kp + 15 * w0)
  --> C : ⟪KL, gam φ⟫ - ⟪FK (KK 3), gam φ⟫ ≤ √res4 * 4
  rw [one, rho]; /-> ⊢ … ≤ ∑ i, (TT (φ i) (φ i) / 2 - Vn ((pw (φ i)) (φ i))) - R2.V (gam φ) / 2 + ⟪VH, ∑ i, (pw (φ i)) (φ i)⟫ -/ linarith [exch H h]
lemma total (H : Facts) {L U : ℝ} (l : L ≤ Numerics.lower) (u : Numerics.upper < U) (n : ∀ s < 2, ∀ i < 15, 0 < UN s i) : Claim L ∧ ¬Claim U := by
  refine final L U (fun α β a b => l.trans ?_) uu (fun s i => sum_mem fun a _ => Submodule.smul_mem _ _ (Ga_clo (la_p ..) _)) (fun s p i q => ?_) (by rwa [uo_eq, uo_eq, upper_eq])
  --> α β : Fin 15 → O;  a : Orthonormal ℝ α;  b : Orthonormal ℝ β  ⊢ Numerics.lower ≤ En α β
  · have d := dual (rho α + rho β) VH (m := 1/(4*π)) (by positivity)
    --> d : 2 * ⟪rho α + rho β, VH⟫ ≤ (CC (rho α + rho β)) (rho α + rho β) / (4 * π * (1 / (4 * π))) + 1 / (4 * π) * TT VH VH
    have e : EJ = -(1/(4*π)*TT VH VH)/2 := by
      rw [← mul_neg, ← La_ip]; simp only [VH, map_sum, map_smul]; rw [isum]; simp only [mg, lgV (ma_p _) (ma_p _), EJ, dm]; /-> ⊢ (∑ i ∈ range nJ, vv i * ∑ j ∈ range nJ, vv j * gl (ma i) (ma j) (d2 (mx i 0 - mx j 0) (mx i 1 - mx j 1) (mx i 2 - mx j 2))) / (8 * π) = (1 / (4 * π) * ∑ i ∈ range nJ, vv i * ∑ j ∈ range nJ, vv j * gl (ma i) (ma j) (d2 (mx i 0 - mx j 0) (mx i 1 - mx j 1) (mx i 2 - mx j 2))) / 2 -/ ring
    rw [mul_one_div_cancel (by positivity), div_one, real_inner_comm, inner_add_right] at d
    --> d : 2 * (⟪VH, rho α⟫ + ⟪VH, rho β⟫) ≤ (CC (rho α + rho β)) (rho α + rho β) + 1 / (4 * π) * TT VH VH
    rw [Numerics.lower, En, EN_eq]; /-> ⊢ 2 * (EX - EY - 4 * √res4 - 15 * (kp + ka 1 + c0 7 / 2 + w0)) + EJ + EN ≤ one α + one β + (CC (rho α + rho β)) (rho α + rho β) / 2 + EN -/ linarith [one_lb H a, one_lb H b]
  --> s : ℕ;  p : s < 2;  i : ℕ;  q : i < 15  ⊢ InnerProductSpace.gramSchmidt ℝ (uu s) i ≠ 0
  · rw [uv_eq s i q]; /-> ⊢ uv s i ≠ 0 -/ exact real_inner_self_pos.1 (UN_eq s i ▸ n s p i q)
end HF
end
theorem main : Facts → Claim (-1156.4653) ∧ ¬Claim (-1152.542) := by
  intro H
  --> H : Facts
  have ⟨_,_,_,_,_,_,_,_,_,_,_,_,⟨n,u,l⟩,_⟩ := H
  --> left✝¹¹ : 0 < Numerics.eP ∧ 0 < Numerics.sg2 ∧ 0 < Numerics.theta ∧ 0 < Numerics.alpha ∧ 0 ≤ Numerics.rhoP ∧ 0 ≤ Numerics.rhoQ ∧ Numerics.theta ≤ Numerics.kP - Numerics.alpha ^ 2 / (8 * Numerics.eP) ∧ (∀ k < Numerics.nW + Numerics.nE, 0 ≤ Numerics.ec k) ∧ 8 * ∑ k ∈ Finset.range Numerics.nE, Numerics.ec (Numerics.nW + k) / (2.7 * Numerics.es (Numerics.nW + k)) ≤ Numerics.tau
  --> left✝¹⁰ : Numerics.res 0 < Numerics.rhoP ∧ √Numerics.res3 ≤ Numerics.rhoQ ∧ ∀ j < Numerics.nP, Numerics.psd Numerics.nQ fun a b => Numerics.pz j a b
  --> left✝⁹ : ∀ t < 5, ∀ l < 5, Numerics.psd (Numerics.nr l) fun a b => Numerics.PM t l a b
  --> left✝⁸ : ∑ k ∈ Finset.range Numerics.nW, Numerics.ec k ≤ Numerics.alpha / Numerics.rl 0 ∧ ∑ k ∈ Finset.range Numerics.nW, Numerics.ec k / (2.7 * Numerics.es k) ≤ Numerics.alpha * Numerics.rl Numerics.nl1 ∧ ∀ i < Numerics.nl1, ∑ k ∈ Finset.range Numerics.nW, Numerics.ec k * Real.exp (-Numerics.es k * Numerics.rl i ^ 2) ≤ Numerics.alpha / Numerics.rl (i + 1)
  --> left✝⁷ : ∀ c < 8, 1 / Numerics.ru Numerics.nl2 ≤ Numerics.c0 c ∧ ∀ i < Numerics.nl2, 1 / Numerics.ru i ≤ Numerics.c0 c + Numerics.beta / Numerics.ru (i + 1) ^ 2 + Numerics.tg c (Numerics.ru i ^ 2) (Numerics.ru i ^ 2) ∧ 1 / Numerics.ru (i + 1) ≤ Numerics.c0 c + Numerics.beta / Numerics.ru (i + 1) ^ 2 + Numerics.tg c (Numerics.ru i ^ 2) (Numerics.ru (i + 1) ^ 2)
  --> left✝⁶ : Numerics.nJ ≤ Numerics.nM ∧ (∀ j < Numerics.nJ, Numerics.cid j < 7 ∧ ∀ c < 3, Numerics.mu j c = Numerics.cu (Numerics.cid j) c) ∧ Numerics.Jn 0 ≤ Numerics.nJ ∧ Numerics.Jn 1 ≤ Numerics.nJ
  --> left✝⁵ : ∀ j < Numerics.nM, 0 ≤ Numerics.cd 1 j ∧ 0 ≤ Numerics.cd 2 j ∧ ∀ t < 2, j < Numerics.Jn t ∨ Numerics.cd t j = 0
  --> left✝⁴ : ∀ g < 3, ∀ j < Numerics.nM, Numerics.perm g j < Numerics.nM ∧ Numerics.perm g (Numerics.perm g j) = j ∧ Numerics.ma (Numerics.perm g j) = Numerics.ma j ∧ ∀ c < 3, Numerics.cd c (Numerics.perm g j) = Numerics.cd c j ∧ Numerics.mu (Numerics.perm g j) c = Numerics.sy g c (Numerics.mu j 0) (Numerics.mu j 1) (Numerics.mu j 2)
  --> left✝³ : Numerics.xg 0 = 0 ∧ (∀ j < Numerics.nM, ∀ c < 3, Numerics.mx j c ≤ Numerics.xg Numerics.nX) ∧ ∀ t < 2, ∀ i < Numerics.nX + 2, ∀ k < min (i + 2) (Numerics.nX + 2), ∀ l < min (k + 2) (Numerics.nX + 2), 0 ≤ Numerics.cc t + ∑ j ∈ Finset.range Numerics.nM, Numerics.fb t i j * Numerics.fa t 1 k j * Numerics.fa t 2 l j
  --> left✝² : ∀ i < Numerics.nl 0, ∀ j < Numerics.nl 0, Numerics.la 0 i + Numerics.la 0 j = Numerics.la 0 (Numerics.ri (Numerics.rid i j)) + Numerics.la 0 (Numerics.rj (Numerics.rid i j)) ∧ Numerics.rot i j < 3 ∧ ∀ c < 3, Numerics.PN i j c = Numerics.PN (Numerics.ri (Numerics.rid i j)) (Numerics.rj (Numerics.rid i j)) ((c + Numerics.rot i j) % 3)
  --> left✝ : Numerics.psd (Numerics.nM + Numerics.cn 0) fun j k => (if j = k then 1 else 0) - Numerics.DD j k / Numerics.c4 - ∑ l ∈ Finset.range (Numerics.cn 1), Numerics.tm j l * Numerics.DE k l
  --> n : ∀ s < 2, ∀ i < 15, 0 < Numerics.UN s i;  u : Numerics.upper < -1152.542
  --> l : -1156.4653 ≤ Numerics.lower;  right✝ : True
  exact HF.total H l u n
```
